# Hubbard model at one-eighth doping: a lower bound proved in Lean

## Problem

I want a rigorous lower bound on the ground-state energy per site of the Hubbard model on the square lattice at one-eighth hole doping, where stripes compete with d-wave superconductivity. The Hamiltonian is H = −Σ⟨ij⟩,σ (c†ᵢσ cⱼσ + c†ⱼσ cᵢσ) + U Σᵢ nᵢ↑ nᵢ↓, with U = 8 in units of the hopping, and there are 0.875 electrons per site, with any spins. The Lean also allows hopping along the diagonals, which is zero here. The lattice is periodic, with L × L sites, in the limit of large L. The known value, from Zheng et al.'s comparison of four many-body methods (arXiv:1701.00054), is -0.767.

## Result

The exact value is at least -0.7970636. That is below the reference value by 3.9% of that value's size.

## The claim in Lean 4

```lean
import Mathlib

open scoped Matrix

/-- The energy of two electrons on the same site. -/
noncomputable def repulsion : ℝ := 8

/-- The number of electrons per site. -/
noncomputable def filling : ℝ := 0.875

/-- The hopping between second neighbours. Between nearest neighbours it is 1. -/
noncomputable def diagonalHopping : ℝ := 0

/-- Operators on electrons at the sites `Λ`. A basis state is the set of occupied pairs
(site, spin). -/
abbrev Operator (Λ : Type) := Matrix (Finset (Λ × Fin 2)) (Finset (Λ × Fin 2)) ℝ

/-- Removes an electron of spin `σ` from site `x`, with a sign for each electron before it. -/
noncomputable def annihilate {Λ : Type} [LinearOrder Λ] (x : Λ) (σ : Fin 2) : Operator Λ :=
  .of fun s t =>
    if (x, σ) ∉ s ∧ t = insert (x, σ) s then
      (-1) ^ (s.filter fun m => toLex m < toLex (x, σ)).card
    else 0

/-- The number of electrons of spin `σ` at site `x`. -/
noncomputable def number {Λ : Type} [Fintype Λ] [LinearOrder Λ] (x : Λ) (σ : Fin 2) : Operator Λ :=
  (annihilate x σ)ᵀ * annihilate x σ

/-- Moves an electron of either spin from `x` to `y`, or back. -/
noncomputable def hop {Λ : Type} [Fintype Λ] [LinearOrder Λ] (x y : Λ) : Operator Λ :=
  ∑ σ, ((annihilate y σ)ᵀ * annihilate x σ + (annihilate x σ)ᵀ * annihilate y σ)

/-- The sites of a periodic square lattice of side `L`, ordered row by row. Addition wraps round. -/
abbrev Site (L : ℕ) := Fin L ×ₗ Fin L

noncomputable def hamiltonian (L : ℕ) [NeZero L] : Operator (Site L) :=
  ∑ x, (repulsion • (number x 0 * number x 1) -
    (hop x (x + toLex (1, 0)) + hop x (x + toLex (0, 1))) -
    diagonalHopping • (hop x (x + toLex (1, 1)) + hop x (x + toLex (1, -1))))

/-- `ψ` is a normalised state of `N` electrons, given by its amplitude on each basis state. The
Hamiltonian is real, so real amplitudes are enough. -/
def IsState {Λ : Type} [Fintype Λ] (N : ℕ) (ψ : Finset (Λ × Fin 2) → ℝ) : Prop :=
  (∀ s, s.card ≠ N → ψ s = 0) ∧ ∑ s, ψ s ^ 2 = 1

/-- The mean of the operator `A` in the state `ψ`. -/
noncomputable def mean {B : Type} [Fintype B] (A : Matrix B B ℝ) (ψ : B → ℝ) : ℝ :=
  ψ ⬝ᵥ A *ᵥ ψ

/-- On every large enough lattice, every state's energy per site is at least `bound`. -/
def Claim (bound : ℝ) : Prop :=
  ∀ᶠ L : ℕ in Filter.atTop, ∀ [NeZero L], ∀ ψ, IsState ⌊filling * L ^ 2⌋₊ ψ →
    L ^ 2 * bound ≤ mean (hamiltonian L) ψ
```

## Numerical facts

These assertions were checked in ball arithmetic. The proof assumes them, as the proposition `Facts` about exact real numbers, with their definitions in the namespace `Numerics`. A body of `...` stands for an array in the certificate.

```python
# A sum-of-squares certificate for the Hubbard model. See solver/README.md.
# The parts marked HINT only propose values. The proof never looks inside them.
bits = 64

coupling = real(8)
density = real(0.875)
diagonal = real(0)
mu = real(1.797010532)
level = real(-0.796896698)

# ---- Sixteen operators on one site, as matrices on (empty, up, down, both). They fall into ten spin multiplets, or kinds.
def mat(x: Nat, i: Nat, j: Nat) -> Real: ...
def kindof(x: Nat) -> Nat: ...
def component(t: Nat, m: Nat) -> Nat: ...
def odd(t: Nat) -> Nat: ...
def adj(x: Nat) -> Nat: ...
def nres(t: Nat, u: Nat) -> Nat: ...
def reskind(t: Nat, u: Nat, d: Nat) -> Nat: ...
def res(x: Nat, y: Nat, d: Nat) -> Nat: ...
def coef(x: Nat, y: Nat, d: Nat) -> Real: ...

assert all(mat(0, i, j) == (real(1) if i == j else 0)
           and mat(6, i, j) == (real(1) if i == 0 and j == 3 else 0)
           and mat(8, i, j) == (real(1) if (i == 0 and j == 1) or (i == 2 and j == 3) else 0)
           and mat(9, i, j) == (real(1) if i == 0 and j == 2 else -1 if i == 1 and j == 3 else 0) for i in range(4) for j in range(4))
assert all(component(t, m) < 16 and kindof(component(t, m)) == t for t in range(10) for m in range(3))
assert all(adj(x) < 16 and (x == 0 or kindof(x) != 0) and odd(kindof(adj(x))) == odd(kindof(x)) for x in range(16))
assert all(mat(adj(x), i, j) == mat(x, j, i)
           and (((i + 1) // 2 + (j + 1) // 2) % 2 == odd(kindof(x)) or mat(x, i, j) == 0)
           and (i == j or sum(mat(x, k, i) * mat(x, k, j) for k in range(4)) == 0)
           and sum(mat(x, k, i) * mat(x, k, j) for k in range(4)) <= 1 for x in range(16) for i in range(4) for j in range(4))
assert all(res(x, y, d) < 16 and kindof(res(x, y, d)) == reskind(kindof(x), kindof(y), d) and ((kindof(x) != 0 and kindof(y) != 0) or coef(x, y, d) == 1)
           for x in range(16) for y in range(16) for d in range(nres(kindof(x), kindof(y))))
assert all(sum(mat(x, k, i) * mat(y, k, j) for k in range(4)) == sum(coef(x, y, d) * mat(res(x, y, d), i, j) for d in range(nres(kindof(x), kindof(y))))
           for x in range(16) for y in range(16) for i in range(4) for j in range(4))

# ---- The symmetries of a 16 by 16 window, and their five irreducible representations.
@table(8, 256)
def act(g: Nat, s: Nat) -> Nat:
    x = s % 16 if g < 4 else s // 16
    y = s // 16 if g < 4 else s % 16
    return (y if g % 4 < 2 else 15 - y) * 16 + (x if g % 2 == 0 else 15 - x)

def gmul(g: Nat, h: Nat) -> Nat:
    return (g // 4 + h // 4) % 2 * 4 + (g // 2 + (h // 2 if g < 4 else h)) % 2 * 2 + (g + (h if g < 4 else h // 2)) % 2

def dim(r: Nat) -> Nat: ...
def rho(r: Nat, g: Nat, i: Nat, j: Nat) -> Real: ...

assert all(sum(rho(r, h, k, i) * rho(r, gmul(h, g), k, j) for k in range(dim(r))) == rho(r, g, i, j)
           for r in range(5) for h in range(8) for g in range(8) for i in range(dim(r)) for j in range(dim(r)))

# ---- The basis. A string is a product of multiplets on different sites. Its components are combined into states of definite total spin.
# Sector s has count(s) strings, starting at first(s). Sector 0 spells out the Hamiltonian.
# Sector 1 has pairs of a string W and its adjoint, for the equations of motion <[H, W]> = 0. The other sectors have the squares.
def sectors() -> Nat: ...
def first(s: Nat) -> Nat: ...
def count(s: Nat) -> Nat: ...
def nm(s: Nat) -> Nat: ...
def rows(s: Nat) -> Nat: ...
def sector(a: Nat) -> Nat: ...
def length(a: Nat) -> Nat: ...
def rawsite(a: Nat, l: Nat) -> Nat: ...
def rawkind(a: Nat, l: Nat) -> Nat: ...
def nc(a: Nat) -> Nat: ...
def mult(a: Nat) -> Nat: ...
def row(a: Nat) -> Nat: ...
def pat(a: Nat) -> Nat: ...
def mval(v: Nat, m: Nat, x: Nat, l: Nat) -> Nat: ...
def cg(v: Nat, m: Nat, x: Nat, p: Nat) -> Real: ...

ns = sectors()
strings = first(ns)

@table(strings, 5)
def site(a: Nat, l: Nat) -> Nat:
    return rawsite(a, l) % 256

@table(strings, 10)
def kind(a: Nat, l: Nat) -> Nat:
    return rawkind(a, l) % 10 if l < length(a) else 0

@table(strings, 2, 51, 10)
def op(a: Nat, m: Nat, x: Nat, l: Nat) -> Nat:
    return component(kind(a, l), mval(pat(a), m, x, l) % 3)

assert 1 < ns and first(0) == 0 and count(0) == 8 and nm(0) == 1
assert all(length(a) == 1 and nc(a) == 1 and mult(a) == 1 and cg(pat(a), 0, 0, 0) == 1 and site(a, 0) == (0 if a < 4 else 1 if a < 6 else 17)
           and op(a, 0, 0, 0) == (6 * a if a < 2 else 8 + a % 2) for a in range(8))

# ---- HINT: unpack the Gram matrices. Each is V V^T, plus a diagonal, plus a sparse correction.
def nvalues() -> Nat: ...
def ngaps() -> Nat: ...
def high(t: Nat) -> Nat: ...
def low(t: Nat) -> Nat: ...
def width(t: Nat) -> Nat: ...
def gap(t: Nat) -> Nat: ...
def vrow(s: Nat, r: Nat) -> Nat: ...
def vlength(v: Nat) -> Nat: ...
def vblock(v: Nat) -> Nat: ...
def vunit(s: Nat, r: Nat) -> Real: ...
def root(i: Nat) -> Real: ...
def colmul(s: Nat, r: Nat, k: Nat) -> Nat: ...
def rowbase(s: Nat) -> Nat: ...
def cellbase(s: Nat) -> Nat: ...
def lift() -> Real: ...
def cstep(i: Nat) -> Real: ...

@table(64)
def two(i: Nat) -> Nat:
    return 2 ** i

@table(16)
def three(i: Nat) -> Nat:
    return 3 ** i

@table(nvalues() // 32)
def lowstart(t: Nat) -> Nat:
    return 0 if t == 0 else lowstart(t - 1) + width(t - 1)

@table(nvalues())
def value(t: Nat) -> Nat:
    b = width(t // 32)
    p = lowstart(t // 32) * 32 + t % 32 * b
    return 33554432 + high(t) * two(b) + (low(p // 32) + low(p // 32 + 1) * 4294967296) // two(p % 32) % two(b) - 128 * two(b)

@table(ngaps() + 1)
def position(t: Nat) -> Nat:
    return gap(0) if t == 0 else position(t - 1) + gap(t)

# The first index from lo to hi at which position is at least v.
def find_position(fuel: Nat, lo: Nat, hi: Nat, v: Nat) -> Nat:
    return (lo if fuel == 0 else lo if hi <= lo else find_position(fuel - 1, (lo + hi) // 2 + 1, hi, v) if position((lo + hi) // 2) < v
            else find_position(fuel - 1, lo, (lo + hi) // 2, v))

@table(cellbase(ns) + 1)
def cell(c: Nat) -> Nat:
    return find_position(40, 0, ngaps(), 8 * c)

vrows = vrow(ns, 0)

@table(vrows + 1)
def vstart(v: Nat) -> Nat:
    return 0 if v == 0 else vstart(v - 1) + vlength(v - 1)

@table(vrows + 1)
def ystart(v: Nat) -> Nat:
    return 0 if v == 0 else ystart(v - 1) + v - vrow(vblock(v - 1) // 5, vblock(v - 1) % 5)

# The first index from lo to hi at which ystart is at least v.
def find_ystart(fuel: Nat, lo: Nat, hi: Nat, v: Nat) -> Nat:
    return (lo if fuel == 0 else lo if hi <= lo else find_ystart(fuel - 1, (lo + hi) // 2 + 1, hi, v) if ystart((lo + hi) // 2) < v
            else find_ystart(fuel - 1, lo, (lo + hi) // 2, v))

# The first index from lo to hi at which vstart is at least v.
def find_vstart(fuel: Nat, lo: Nat, hi: Nat, v: Nat) -> Nat:
    return (lo if fuel == 0 else lo if hi <= lo else find_vstart(fuel - 1, (lo + hi) // 2 + 1, hi, v) if vstart((lo + hi) // 2) < v
            else find_vstart(fuel - 1, lo, (lo + hi) // 2, v))

@table(vstart(vrows))
def entry(t: Nat) -> Nat:
    v = find_vstart(40, 0, vrows, t + 1) - 1
    m = colmul(vblock(v) // 5, vblock(v) % 5, t - vstart(v))
    return value(t) * m - (m - 1) * two(25)

@table(vstart(vrows) + 1)
def running(t: Nat) -> Nat:
    return 0 if t == 0 else running(t - 1) + entry(t - 1)

@table(ystart(vrows))
def flat(t: Nat) -> Real:
    v = find_ystart(40, 0, vrows, t + 1) - 1
    s = vblock(v) // 5
    r = vblock(v) % 5
    d = dim(r)
    i = v - vrow(s, r)
    j = t - ystart(v)
    u = vrow(s, r) + j
    p = vstart(v)
    q = vstart(u)
    n = min(vstart(v + 1) - p, vstart(u + 1) - q)
    dot = real(sum(entry(p + k) * entry(q + k) for k in range(n)) + n * two(50)) - two(25) * (running(p + n) - running(p) + running(q + n) - running(q))
    c = cellbase(s) + i // d * (i // d + 1) // 2 + j // d
    fix = sum((real(value(vstart(vrows) + cell(c) + k)) - two(25)) * rho(r, position(cell(c) + k) % 8, i % d, j % d) for k in range(cell(c + 1) - cell(c)))
    a = rowbase(s) + i // d
    b = rowbase(s) + j // d
    return ((dot * vunit(s, r) + (lift() if i == j else 0)) * root(a) * root(b) + fix * cstep(a) * cstep(b)) * d

def lower(s: Nat, r: Nat, i: Nat, j: Nat) -> Real:
    return flat(ystart(vrow(s, r) + i) + j)

# ---- The Gram matrices are positive.
def gram(s: Nat, r: Nat, i: Nat, j: Nat) -> Real:
    return lower(s, r, max(i, j), min(i, j))

assert all(all(all(ns <= 4 * u + v + 2 or psd(rows(4 * u + v + 2) * dim(r), lambda i, j: gram(4 * u + v + 2, r, i, j))
                   for r in range(5)) for v in range(4)) for u in range(4)) and ns <= 17
assert all(row(first(s) + a) + mult(first(s) + a) <= rows(s) for s in range(ns) for a in range(count(s)))

def energy(a: Nat, b: Nat) -> Real:
    return (mu * density - level if a == 0 else coupling if a == 1 else -mu if a < 4 else 0) if a == b else (0 if b != 2 + a % 2 else -4 if a < 6 else -4 * diagonal)

def square(s: Nat, a: Nat, b: Nat, g: Nat, p: Nat, q: Nat) -> Real:
    return sum(rho(r, g, i, j) * gram(s, r, (row(a) + p) * dim(r) + i, (row(b) + q) * dim(r) + j) for r in range(5) for i in range(dim(r)) for j in range(dim(r)))

# ---- The equations of motion. String 8 + 18 s + d is a term of the Hamiltonian at site s: two for the repulsion, then hops from and to each neighbour.
def terms() -> Nat: ...
def double(x: Nat) -> Real: ...
def estart(e: Nat) -> Nat: ...
def multiplier(i: Nat) -> Real: ...

def neighbour(s: Nat, j: Nat) -> Nat:
    return s + 1 if j == 0 else s - 1 if j == 1 else s + 16 if j == 2 else s - 16 if j == 3 else s + 17 if j == 4 else s - 17 if j == 5 else s - 15 if j == 6 else s + 15

# A bond with both ends in the string is met twice.
def strength(a: Nat, s: Nat, d: Nat) -> Real:
    return (coupling * double(d + 1) if d < 2 else -(real(1) if d < 10 else diagonal)
            * (real(1) if sum(1 if site(a, l) == neighbour(s, d // 2 - 1) else 0 for l in range(length(a))) == 0 else 1 / 2))

def isterm(b: Nat, s: Nat, d: Nat) -> Nat:
    return 1 if (mult(b) == 1 and length(b) == (1 if d < 2 else 2) and nc(b) == (1 if d < 2 else 2)
                 and all(cg(pat(b), 0, x, 0) == 1 for x in range(nc(b)))
                 and all(site(b, l) == (s if d < 2 or l != d % 2 else neighbour(s, d // 2 - 1)) for l in range(length(b)))
                 and all(op(b, 0, x, l) == (d + 1 if d < 2 else adj(8 + x) if l == 0 else 8 + x) for x in range(nc(b)) for l in range(length(b)))) else 0

assert nm(1) == 1 and count(1) % 2 == 0 and (terms() == 18 or (terms() == 10 and diagonal == 0))
assert all(sum(mat(6, k, i) * mat(6, k, j) for k in range(4)) == sum(double(x) * mat(x, i, j) for x in range(3)) for i in range(4) for j in range(4))
assert all(0 < site(first(1) + a, l) % 16 and site(first(1) + a, l) % 16 < 15 and 16 <= site(first(1) + a, l) and site(first(1) + a, l) < 240
           and all(site(first(1) + a, i) != site(first(1) + a, l) for i in range(l))
           and all(isterm(8 + 18 * site(first(1) + a, l) + d, site(first(1) + a, l), d) == 1 for d in range(18))
           for a in range(count(1)) for l in range(length(first(1) + a)))

def isadjoint(a: Nat, b: Nat) -> Nat:
    return 1 if (length(b) == length(a) and nc(b) == nc(a) and mult(b) == mult(a)
                 and all(cg(pat(b), 0, x, p) == cg(pat(a), 0, x, p) for x in range(nc(a)) for p in range(mult(a)))
                 and all(site(b, l) == site(a, length(a) - 1 - l) and op(b, 0, x, l) == adj(op(a, 0, x, length(a) - 1 - l)) for x in range(nc(a)) for l in range(length(a)))) else 0

assert all(isadjoint(first(1) + e * 2, first(1) + (e * 2 + 1)) == 1 for e in range(count(1) // 2))

# The coefficient of (string a)^T (string b moved by g) in the certificate minus the Hamiltonian.
def weight(s: Nat, a: Nat, b: Nat, g: Nat, p: Nat, q: Nat) -> Real:
    return (-energy(a, b) if s == 0
            else (-1) ** ((a - first(1)) % 2) * multiplier(estart((a - first(1)) // 2) + p) * strength(a, (b - 8) // 18, (b - 8) % 18) if s == 1
            else (real(1) if a == b else 2) * square(s, a, b, g, p, q))

# The string number a of sector s meets partners(s, a) strings, each moved in turns(s) ways.
def partners(s: Nat, a: Nat) -> Nat:
    return length(first(s) + a) * terms() if s == 1 else a + 1

def partner(s: Nat, a: Nat, b: Nat) -> Nat:
    return 8 + 18 * site(first(s) + a, b // terms()) + b % terms() if s == 1 else first(s) + b

def turns(s: Nat) -> Nat:
    return 1 if s < 2 else 8

# ---- HINT: a frame lists the sites of string a, and then the other sites of string b.
@table(strings + 1)
def pbase(a: Nat) -> Nat:
    s = sector(a - 1)
    return 0 if a == 0 else pbase(a - 1) + (partners(s, a - 1 - first(s)) * turns(s) if a <= first(s) + count(s) else 0)

# The first index from lo to hi at which pbase is at least v.
def find_pbase(fuel: Nat, lo: Nat, hi: Nat, v: Nat) -> Nat:
    return (lo if fuel == 0 else lo if hi <= lo else find_pbase(fuel - 1, (lo + hi) // 2 + 1, hi, v) if pbase((lo + hi) // 2) < v
            else find_pbase(fuel - 1, lo, (lo + hi) // 2, v))

pairs = pbase(strings)

@table(pairs)
def triple(t: Nat) -> Nat:
    a = find_pbase(40, 0, strings, t + 1) - 1
    s = sector(a)
    return (a * 65536 + partner(s, a - first(s), (t - pbase(a)) // turns(s))) * 8 + (t - pbase(a)) % turns(s)

@table(pairs)
def frames(t: Nat) -> Nat:
    a = triple(t) // 524288
    b = triple(t) // 8 % 65536
    @table(length(b))
    def hit(l: Nat) -> Nat:
        return sum(i + 1 if site(a, i) == act(triple(t) % 8, site(b, l)) else 0 for i in range(length(a)))
    def fresh(l: Nat) -> Nat:
        return length(a) + sum(1 - hit(i) for i in range(l))
    def spot(l: Nat) -> Nat:
        return fresh(l) if hit(l) == 0 else hit(l) - 1
    return fresh(length(b)) * two(50) + two(30) - 1 + sum(spot(l) * two(30 + 4 * l) for l in range(length(b))) - sum((7 - l) * two(3 * spot(l)) for l in range(length(b)))

def which(a: Nat, b: Nat) -> Nat:
    return sum(l if site(a, l) == (b - 8) // 18 else 0 for l in range(length(a))) * terms() + (b - 8) % 18 if sector(a) == 1 else b - first(sector(a))

def pairat(a: Nat, b: Nat, g: Nat) -> Nat:
    return pbase(a) + which(a, b) * turns(sector(a)) + g

def frame(a: Nat, b: Nat, g: Nat) -> Nat:
    return frames(pairat(a, b, g))

def fsize(f: Nat) -> Nat:
    return f // 1125899906842624

def fslot(f: Nat, i: Nat) -> Nat:
    return f // two(3 * i) % 8

def fplace(f: Nat, l: Nat) -> Nat:
    return f // two(30 + 4 * l) % 16

def fsite(a: Nat, b: Nat, g: Nat, f: Nat, i: Nat) -> Nat:
    return site(a, i) if i < length(a) else act(g, site(b, fslot(f, i)))

# ---- The frames are right. The product of two strings is a sum of many(a, b, f) strings, which we call items.
def framed(a: Nat, b: Nat, g: Nat, f: Nat) -> Nat:
    return 1 if (length(a) <= fsize(f)
                 and all(fsite(a, b, g, f, i) == site(a, i) for i in range(length(a)))
                 and all(fplace(f, l) < fsize(f) and fslot(f, fplace(f, l)) == l and fsite(a, b, g, f, fplace(f, l)) == act(g, site(b, l)) for l in range(length(b)))
                 and all(fsite(a, b, g, f, i) < 256 and all(fsite(a, b, g, f, l) != fsite(a, b, g, f, i) for l in range(i)) for i in range(fsize(f)))
                 and all(length(b) <= fslot(f, i) or fplace(f, fslot(f, i)) == i for i in range(fsize(f)))) else 0

assert all(all(ns <= 5 * u + v or all(framed(first(5 * u + v) + a, partner(5 * u + v, a, b), g, frame(first(5 * u + v) + a, partner(5 * u + v, a, b), g)) == 1
               for a in range(count(5 * u + v)) for b in range(partners(5 * u + v, a)) for g in range(turns(5 * u + v))) for v in range(5)) for u in range(4))

def radix(a: Nat, b: Nat, f: Nat, i: Nat) -> Nat:
    return nres(kind(a, i), kind(b, fslot(f, i)))

def many(a: Nat, b: Nat, f: Nat) -> Nat:
    return prod(radix(a, b, f, i) for i in range(fsize(f)))

def digit(a: Nat, b: Nat, f: Nat, c: Nat, i: Nat) -> Nat:
    return 0 if radix(a, b, f, i) == 1 else c // prod(radix(a, b, f, l) for l in range(i)) % radix(a, b, f, i)

def swaps(a: Nat, b: Nat, f: Nat) -> Nat:
    return (sum(odd(kind(b, l)) * sum(odd(kind(b, i)) if fplace(f, l) < fplace(f, i) else 0 for i in range(l)) for l in range(length(b)))
            + sum(odd(kind(a, l)) * sum(odd(kind(a, i)) + odd(kind(b, fslot(f, i))) for i in range(l)) for l in range(fsize(f))))

# ---- HINT: sort the items into groups that are equal up to a symmetry.
def zobrist(s: Nat, t: Nat) -> Nat: ...
def spin(t: Nat) -> Nat: ...
def adjkind(t: Nat) -> Nat: ...
def mof(x: Nat) -> Nat: ...
def mindex(v: Nat, c: Nat) -> Nat: ...

@table(pairs)
def itemcount(t: Nat) -> Nat:
    return many(triple(t) // 524288, triple(t) // 8 % 65536, frames(t))

@table(pairs + 1)
def istart(t: Nat) -> Nat:
    return 0 if t == 0 else istart(t - 1) + itemcount(t - 1)

# The first index from lo to hi at which istart is at least v.
def find_istart(fuel: Nat, lo: Nat, hi: Nat, v: Nat) -> Nat:
    return (lo if fuel == 0 else lo if hi <= lo else find_istart(fuel - 1, (lo + hi) // 2 + 1, hi, v) if istart((lo + hi) // 2) < v
            else find_istart(fuel - 1, lo, (lo + hi) // 2, v))

items = istart(pairs)

@table(items)
def itemcode(t: Nat) -> Nat:
    p = find_istart(40, 0, pairs, t + 1) - 1
    return triple(p) * 1024 + t - istart(p)

# For want = 17, the hash of an item's standard form. For 16, how many symmetries give that form. Otherwise one of them, with the order of its sites.
def standard(code: Nat, want: Nat) -> Nat:
    a = code // 536870912
    b = code // 8192 % 65536
    g = code // 1024 % 8
    f = frame(a, b, g)
    n = fsize(f)
    @table(n)
    def el(i: Nat) -> Nat:
        return fsite(a, b, g, f, i) * 16 + reskind(kind(a, i), kind(b, fslot(f, i)), digit(a, b, f, code % 1024, i))
    xs = sum(0 if el(i) % 16 == 0 else two(el(i) // 16 % 16 * 4) for i in range(n))
    ys = sum(0 if el(i) % 16 == 0 else two(el(i) // 256 * 4) for i in range(n))
    lo = sum((1 if xs % two(4 * i + 4) == 0 else 0) + (16 if ys % two(4 * i + 4) == 0 else 0) for i in range(15))
    hi = sum((1 if xs >= two(4 * i + 4) else 0) + (16 if ys >= two(4 * i + 4) else 0) for i in range(15))
    def corner(h: Nat) -> Nat:
        return min(act(h, lo) % 16, act(h, hi) % 16) + min(act(h, lo) // 16, act(h, hi) // 16) * 16
    @table(16)
    def hs(h: Nat) -> Nat:
        o = corner(h % 8)
        return sum(zobrist(act(h % 8, el(i) // 16) - o, el(i) % 16 if h < 8 else adjkind(el(i) % 16)) for i in range(n))
    def four(h: Nat) -> Nat:
        return min(min(hs(h), hs(h + 1)), min(hs(h + 2), hs(h + 3)))
    best = min(min(four(0), four(4)), min(four(8), four(12)))
    def before(h: Nat) -> Nat:
        return sum(1 if hs(i) == best else 0 for i in range(h))
    def describe(h: Nat) -> Nat:
        @table(n)
        def rank(i: Nat) -> Nat:
            return 9999 if el(i) % 16 == 0 else (spin(el(i) % 16) + 2) % 3 * 256 + act(h % 8, el(i) // 16)
        return h + 16 * corner(h % 8) + sum((15 if rank(i) == 9999 else sum(1 if rank(l) < rank(i) else 0 for l in range(n))) * two(12 + 4 * i) for i in range(n))
    return best if want == 17 else before(16) if want == 16 else describe(sum(h if hs(h) == best and before(h) == want else 0 for h in range(16)))

@table(items)
def key(t: Nat) -> Nat:
    return standard(itemcode(t), 17)

def earlier(t: Nat, u: Nat) -> Nat:
    return 1 if key(t) < key(u) or (key(t) == key(u) and t < u) else 0

def run0(t: Nat) -> Nat:
    return t

def split0(fuel: Nat, lo: Nat, hi: Nat, z: Nat) -> Nat:
    return (lo if fuel == 0 else lo if hi <= lo else split0(fuel - 1, (lo + hi) // 2 + 1, hi, z)
            if earlier(run0((lo + hi) // 2), run0(z - (lo + hi) // 2 - 1)) == 1 else split0(fuel - 1, lo, (lo + hi) // 2, z))

@table(items)
def run1(p: Nat) -> Nat:
    a = p // (2 * 1) * (2 * 1)
    b = min(a + 1, items)
    c = min(b + 1, items)
    i = split0(40, max(a, p + b - c), min(p, b), p + b)
    j = p + b - i
    return run0(i) if j == c or (i < b and earlier(run0(i), run0(j)) == 1) else run0(j)

# Left out here: 312 repetitive lines, which define split1, run2, split2, run3, split3, run4, split4, run5, split5, run6, split6, run7 and more.

@table(items)
def sortedkey(p: Nat) -> Nat:
    return key(sorteditem(p))

@table(items)
def groupat(p: Nat) -> Nat:
    return 0 if p == 0 else groupat(p - 1) + (0 if sortedkey(p) == sortedkey(p - 1) else 1)

# The first index from lo to hi at which groupat is at least v.
def find_groupat(fuel: Nat, lo: Nat, hi: Nat, v: Nat) -> Nat:
    return (lo if fuel == 0 else lo if hi <= lo else find_groupat(fuel - 1, (lo + hi) // 2 + 1, hi, v) if groupat((lo + hi) // 2) < v
            else find_groupat(fuel - 1, lo, (lo + hi) // 2, v))

# The first index from lo to hi at which sorteditem is at least v.
def find_sorteditem(fuel: Nat, lo: Nat, hi: Nat, v: Nat) -> Nat:
    return (lo if fuel == 0 else lo if hi <= lo else find_sorteditem(fuel - 1, (lo + hi) // 2 + 1, hi, v) if sorteditem((lo + hi) // 2) < v
            else find_sorteditem(fuel - 1, lo, (lo + hi) // 2, v))

groups = groupat(items - 1) + 1

@table(groups + 1)
def gstart(w: Nat) -> Nat:
    return find_groupat(40, 0, items, w)

@table(groups)
def gkey(w: Nat) -> Nat:
    return sortedkey(gstart(w))

# The first index from lo to hi at which gkey is at least v.
def find_gkey(fuel: Nat, lo: Nat, hi: Nat, v: Nat) -> Nat:
    return (lo if fuel == 0 else lo if hi <= lo else find_gkey(fuel - 1, (lo + hi) // 2 + 1, hi, v) if gkey((lo + hi) // 2) < v
            else find_gkey(fuel - 1, lo, (lo + hi) // 2, v))

@table(items)
def whereis(t: Nat) -> Nat:
    w = find_gkey(40, 0, groups, key(t))
    return w * 16777216 + find_sorteditem(40, gstart(w), gstart(w + 1), t) - gstart(w)

@table(items)
def sortedcode(p: Nat) -> Nat:
    return itemcode(sorteditem(p))

def members(w: Nat) -> Nat:
    return gstart(w + 1) - gstart(w)

def itemS(w: Nat, j: Nat) -> Nat:
    return sector(sortedcode(gstart(w) + j) // 536870912)

def itemA(w: Nat, j: Nat) -> Nat:
    return sortedcode(gstart(w) + j) // 536870912 - first(itemS(w, j))

def itemB(w: Nat, j: Nat) -> Nat:
    return which(sortedcode(gstart(w) + j) // 536870912, sortedcode(gstart(w) + j) // 8192 % 65536)

def itemG(w: Nat, j: Nat) -> Nat:
    return sortedcode(gstart(w) + j) // 1024 % 8

def itemC(w: Nat, j: Nat) -> Nat:
    return sortedcode(gstart(w) + j) % 1024

def itemW(s: Nat, a: Nat, b: Nat, g: Nat, c: Nat) -> Nat:
    return whereis(istart(pairat(first(s) + a, partner(s, a, b), g)) + c) // 16777216

def itemJ(s: Nat, a: Nat, b: Nat, g: Nat, c: Nat) -> Nat:
    return whereis(istart(pairat(first(s) + a, partner(s, a, b), g)) + c) % 16777216

# ---- Every item is in exactly one group.
def listed(s: Nat, a: Nat, b: Nat, g: Nat, c: Nat, w: Nat, j: Nat) -> Nat:
    return 1 if ((s < ns and a < count(s) and b < partners(s, a) and g < turns(s) and c < many(first(s) + a, partner(s, a, b), frame(first(s) + a, partner(s, a, b), g)))
                 and (w < groups and j < members(w))
                 and (itemS(w, j) == s and itemA(w, j) == a and itemB(w, j) == b and itemG(w, j) == g and itemC(w, j) == c)
                 and itemW(s, a, b, g, c) == w and itemJ(s, a, b, g, c) == j) else 0

assert all(all(ns <= 5 * u + v or all(listed(5 * u + v, a, b, g, c, itemW(5 * u + v, a, b, g, c), itemJ(5 * u + v, a, b, g, c)) == 1
               for a in range(count(5 * u + v)) for b in range(partners(5 * u + v, a)) for g in range(turns(5 * u + v))
               for c in range(many(first(5 * u + v) + a, partner(5 * u + v, a, b), frame(first(5 * u + v) + a, partner(5 * u + v, a, b), g)))) for v in range(5)) for u in range(4))
assert all(listed(itemS(w, j), itemA(w, j), itemB(w, j), itemG(w, j), itemC(w, j), w, j) == 1 for w in range(groups) for j in range(members(w)))

# ---- HINT: the components with no magnetisation, for v // 11 spins of one half followed by v % 11 spins of one.
@table(121 * 59049)
def neutral(t: Nat) -> Nat:
    a = t // 59049 // 11
    b = t // 59049 % 11
    c = t % 59049
    return 1 if a + b <= 10 and c < three(a + b) and sum(c // three(l) % 3 // 2 for l in range(a)) == 0 and 2 * sum(c // three(l) % 3 for l in range(10)) == a + 2 * b else 0

@table(121 * 59049 + 1)
def neutrals(t: Nat) -> Nat:
    return 0 if t == 0 else neutrals(t - 1) + neutral(t - 1)

# The first index from lo to hi at which neutrals is at least v.
def find_neutrals(fuel: Nat, lo: Nat, hi: Nat, v: Nat) -> Nat:
    return (lo if fuel == 0 else lo if hi <= lo else find_neutrals(fuel - 1, (lo + hi) // 2 + 1, hi, v) if neutrals((lo + hi) // 2) < v
            else find_neutrals(fuel - 1, lo, (lo + hi) // 2, v))

@table(neutrals(121 * 59049), 10)
def neutralm(e: Nat, l: Nat) -> Nat:
    return (find_neutrals(40, 0, 121 * 59049, e + 1) - 1) % 59049 // three(l) % 3

def hplace(hint: Nat, i: Nat) -> Nat:
    return hint // two(12 + 4 * i) % 16

# The site and kind at place l of an item's standard form, or 0.
def element(code: Nat, hint: Nat, l: Nat) -> Nat:
    a = code // 536870912
    b = code // 8192 % 65536
    g = code // 1024 % 8
    f = frame(a, b, g)
    e = sum((act(hint % 8, fsite(a, b, g, f, i)) - hint // 16 % 256) * 16 + reskind(kind(a, i), kind(b, fslot(f, i)), digit(a, b, f, code % 1024, i))
            if hplace(hint, i) == l else 0 for i in range(fsize(f)))
    return e if hint % 16 < 8 else e // 16 * 16 + adjkind(e % 16)

def extreme(code: Nat, what: Nat) -> Nat:
    a = code // 536870912
    b = code // 8192 % 65536
    return (mult(a) if what == 0 else mult(b) if what == 1 else nc(b) if what == 2 else nm(sector(a)) if what == 3 else nc(a) if what == 4
            else three(length(a) + length(b) - fsize(frame(a, b, code // 1024 % 8))))

def largest(fuel: Nat, lo: Nat, hi: Nat, what: Nat) -> Nat:
    return (0 if fuel == 0 else extreme(sortedcode(lo), what) if hi <= lo + 1
            else max(largest(fuel - 1, lo, (lo + hi) // 2, what), largest(fuel - 1, (lo + hi) // 2, hi, what)))

# ---- The sum of the absolute values of the coefficients that are left in a group, or 1000 if a hint is wrong.
# Each item is counted once for each of the nt symmetries that take it to its standard form.
def cost(w: Nat) -> Real:
    lead = sortedcode(gstart(w))
    nt = standard(lead, 16)
    J = members(w) * nt
    @table(J)
    def hint(j: Nat) -> Nat:
        return standard(sortedcode(gstart(w) + j // nt), j % nt)
    @table(10)
    def el(l: Nat) -> Nat:
        return element(lead, hint(0), l)
    k = sum(min(el(l), 1) for l in range(10))
    base = 59049 * sum(11 if spin(el(l) % 16) == 1 else spin(el(l) % 16) // 2 for l in range(k))
    K = neutrals(base + 59049) - neutrals(base)
    def target(l: Nat) -> Nat:
        return el(l) // 16
    @table(K, k + 1)
    def word(e: Nat, l: Nat) -> Nat:
        return 0 if l == k else component(el(l) % 16, neutralm(neutrals(base) + e, l))
    @table(J)
    def S(j: Nat) -> Nat:
        return itemS(w, j // nt)
    @table(J)
    def A(j: Nat) -> Nat:
        return first(S(j)) + itemA(w, j // nt)
    @table(J)
    def B(j: Nat) -> Nat:
        return partner(S(j), itemA(w, j // nt), itemB(w, j // nt))
    def G(j: Nat) -> Nat:
        return itemG(w, j // nt)
    @table(J)
    def F(j: Nat) -> Nat:
        return frame(A(j), B(j), G(j))
    @table(J, 10)
    def slot(j: Nat, i: Nat) -> Nat:
        return fslot(F(j), i)
    @table(J, 10)
    def dig(j: Nat, i: Nat) -> Nat:
        return digit(A(j), B(j), F(j), itemC(w, j // nt), i)
    @table(J, 10)
    def rk(j: Nat, i: Nat) -> Nat:
        return reskind(kind(A(j), i), kind(B(j), slot(j, i)), dig(j, i))
    @table(J, 10)
    def place(j: Nat, i: Nat) -> Nat:
        return min(hplace(hint(j), i), k)
    def flip(j: Nat) -> Nat:
        return hint(j) // 8 % 2
    def turn(j: Nat, l: Nat) -> Nat:
        return l if flip(j) == 0 else k - 1 - l
    def conj(j: Nat, x: Nat) -> Nat:
        return x if flip(j) == 0 else adj(x)
    def tau(j: Nat, i: Nat) -> Nat:
        return turn(j, place(j, i))
    @table(J, k)
    def sigma(j: Nat, l: Nat) -> Nat:
        p = turn(j, l)
        return sum(i if place(j, i) == p else 0 for i in range(fsize(F(j))))
    def moved(j: Nat, l: Nat) -> Nat:
        return act(hint(j) % 8, fsite(A(j), B(j), G(j), F(j), sigma(j, l)))
    @table(J)
    def sign(j: Nat) -> Real:
        return (-1) ** ((swaps(A(j), B(j), F(j))
                         + sum(odd(rk(j, sigma(j, l))) * sum(odd(rk(j, sigma(j, i))) if sigma(j, l) < sigma(j, i) else 0 for i in range(l)) for l in range(k))) % 2)
    @table(6)
    def most(what: Nat) -> Nat:
        return largest(40, gstart(w), gstart(w + 1), what)
    @table(J, most(0), most(1))
    def X(j: Nat, p: Nat, q: Nat) -> Real:
        return sign(j) * weight(S(j), A(j), B(j), G(j), p, q) if p < mult(A(j)) and q < mult(B(j)) else 0
    def direct(j: Nat, m: Nat, y: Nat, p: Nat) -> Real:
        return sum(X(j, p, q) * cg(pat(B(j)), m, y, q) for q in range(mult(B(j)))) if p < mult(A(j)) and y < nc(B(j)) and m < nm(S(j)) else 0
    @table(min(J, 4000), most(3), most(2), most(0))
    def stored(j: Nat, m: Nat, y: Nat, p: Nat) -> Real:
        return direct(j, m, y, p)
    def half(j: Nat, m: Nat, x: Nat, y: Nat, p: Nat) -> Real:
        return cg(pat(A(j)), m, x, p) * stored(j, m, y, p) if j < 4000 else cg(pat(A(j)), m, x, p) * direct(j, m, y, p)
    # Only the sites that both strings share have structure constants other than one. They lie from start(j) to start(j) + extent(j).
    def shared(j: Nat, i: Nat) -> Nat:
        return min(kind(A(j), i), kind(B(j), slot(j, i)))
    @table(J)
    def start(j: Nat) -> Nat:
        return sum(1 - sum(shared(j, l) for l in range(i + 1)) for i in range(length(A(j))))
    @table(J)
    def extent(j: Nat) -> Nat:
        return sum(min(1, sum(shared(j, i + l) for l in range(length(A(j)) - i))) for i in range(length(A(j)))) - start(j)
    def constant(j: Nat, m: Nat, x: Nat, y: Nat) -> Real:
        return prod(coef(op(A(j), m, x, start(j) + i), op(B(j), m, y, slot(j, start(j) + i)), dig(j, start(j) + i)) for i in range(extent(j)))
    # A term has a total magnetisation m, and components x and y of the two strings. It is coded as t = 4096 m + 64 x + y.
    def amount(j: Nat, m: Nat, x: Nat, y: Nat) -> Real:
        return sum(half(j, m, x, y, p) for p in range(mult(A(j)))) * constant(j, m, x, y)
    @table(J, 10)
    def span(j: Nat, i: Nat) -> Nat:
        return 1 if slot(j, i) == 7 else spin(kind(A(j), i)) + 1
    @table(J, 6)
    def stride(j: Nat, i: Nat) -> Nat:
        return prod(span(j, l) for l in range(i))
    # HINT: the magnetisations of a term's word, as digits in base 3, are linear in those of its two components.
    def offset(j: Nat, i: Nat) -> Nat:
        return (spin(kind(A(j), i)) + spin(rk(j, i)) - spin(kind(B(j), slot(j, i)))) // 2
    @table(J, 2)
    def offsets(j: Nat, side: Nat) -> Nat:
        return sum(offset(j, i) * (three(place(j, i)) if side == 0 else 0 if slot(j, i) == 7 else three(slot(j, i))) for i in range(fsize(F(j))))
    full = sum(spin(el(l) % 16) * three(l) for l in range(k))
    origin = neutrals(base)
    @table(J, most(3), most(4))
    def fromleft(j: Nat, m: Nat, x: Nat) -> Nat:
        a = A(j)
        return 0 if x >= nc(a) else sum(mof(op(a, m, x, i)) * (256 * three(place(j, i)) + (0 if span(j, i) == 1 else stride(j, i))) for i in range(length(a)))
    @table(J, most(3), most(2))
    def fromright(j: Nat, m: Nat, y: Nat) -> Nat:
        b = B(j)
        return 0 if y >= nc(b) else offsets(j, 0) + sum(mof(op(b, m, y, slot(j, i))) * three(place(j, i)) for i in range(fsize(F(j))))
    @table(J, K)
    def fromword(j: Nat, e: Nat) -> Nat:
        return sum(mof(adj(conj(j, word(e, place(j, i))))) * three(i) if slot(j, i) == 7 else 1048576 * mof(conj(j, word(e, place(j, i)))) * three(slot(j, i))
                   for i in range(fsize(F(j))))
    @table(J, most(5))
    def frominner(j: Nat, u: Nat) -> Nat:
        return 0 if u == 0 or u >= stride(j, 5) else sum(0 if span(j, i) == 1 else u // stride(j, i) % span(j, i) * (three(i) + 1048576 * three(slot(j, i))) for i in range(length(A(j))))
    def toword(j: Nat, m: Nat, x: Nat, y: Nat) -> Nat:
        c = min(fromright(j, m, y) - fromleft(j, m, x) // 256, full)
        return neutrals(base + (c if flip(j) == 0 else full - c)) - origin
    def toinner(j: Nat, m: Nat, x: Nat, y: Nat) -> Nat:
        return fromleft(j, m, x) % 256
    def back(j: Nat, e: Nat, u: Nat) -> Nat:
        c = fromword(j, e) + frominner(j, u)
        x = mindex(pat(A(j)), min(c % 1048576, 243))
        y = mindex(pat(B(j)), min(c // 1048576 - offsets(j, 1), 243))
        return x * 64 + y % 64 if x // 64 == y // 64 else 999999
    def gather(j: Nat, e: Nat, u: Nat, t: Nat) -> Real:
        return (amount(j, t // 4096, t // 64 % 64, t % 64)
                if t // 4096 < nm(S(j)) and t // 64 % 64 < nc(A(j)) and t % 64 < nc(B(j))
                and toword(j, t // 4096, t // 64 % 64, t % 64) == e and toinner(j, t // 4096, t // 64 % 64, t % 64) == u else 0)
    def found(j: Nat, m: Nat, x: Nat, y: Nat, e: Nat, u: Nat) -> Nat:
        return 1 if (x < 64 and y < 64 and e < K and u < stride(j, 5) and back(j, e, u) == 4096 * m + 64 * x + y
                     and sum(0 if res(op(A(j), m, x, sigma(j, l)), op(B(j), m, y, slot(j, sigma(j, l))), dig(j, sigma(j, l))) == conj(j, word(e, turn(j, l))) else 1
                             for l in range(k)) == 0) else 0
    def placed(j: Nat) -> Nat:
        return 1 if (all(sigma(j, l) < fsize(F(j)) and tau(j, sigma(j, l)) == l
                         and moved(j, l) % 16 == target(turn(j, l)) % 16 + hint(j) // 16 % 16
                         and moved(j, l) // 16 == target(turn(j, l)) // 16 + hint(j) // 256 % 16 for l in range(k))
                     and all(rk(j, i) == 0 or (tau(j, i) < k and sigma(j, tau(j, i)) == i) for i in range(fsize(F(j))))
                     and start(j) + extent(j) <= fsize(F(j))
                     and all(shared(j, i) == 0 or (start(j) <= i and i < start(j) + extent(j)) for i in range(fsize(F(j))))) else 0
    def complete(j: Nat) -> Nat:
        return 1 if all(found(j, m, x, y, toword(j, m, x, y), toinner(j, m, x, y)) == 1 or constant(j, m, x, y) == 0
                        or amount(j, m, x, y) == 0
                        for m in range(nm(S(j))) for x in range(nc(A(j))) for y in range(nc(B(j)))) else 0
    return (sum(abs(sum(gather(j, e, u, back(j, e, u)) for j in range(J) for u in range(stride(j, 5)))) for e in range(K)) / nt
            if 0 < nt and all(word(e, l) < 16 for e in range(K) for l in range(k)) and all(placed(j) == 1 and complete(j) == 1 for j in range(J)) else 1000)

assert show(sum(cost(w) for w in range(groups))) <= 0.000166876
```

The certificate's arrays, by value or by size: mat: 16 × 4 × 4; double = [0.078125, 0.3125, 1.0]; kindof = [0, 1, 2, 3, 3, 3, 4, 5, 6, 6, 7, 7, 8, 8, 9, 9]; mof = [0, 0, 0, 0, 1, 2, 0, 0, 0, 1, 0, 1, 0, 1, 0, 1]; component = [[0, 0, 0], [1, 1, 1], [2, 2, 2], [3, 4, 5], [6, 6, 6], [7, 7, 7], [8, 9, 9], [10, 11, 11], [12, 13, 13], [14, 15, 15]]; odd = [0, 0, 0, 0, 0, 0, 1, 1, 1, 1]; adj = [0, 1, 2, 5, 4, 3, 7, 6, 13, 12, 15, 14, 9, 8, 11, 10]; nres: 10 × 10; reskind: 10 × 10 × 4; res: 16 × 16 × 4; coef: 16 × 16 × 4; dim = [1, 1, 1, 1, 2]; rho: 5 × 8 × 2 × 2; zobrist: 256 × 10; spin = [0, 0, 0, 2, 0, 0, 1, 1, 1, 1]; adjkind = [0, 1, 2, 3, 5, 4, 8, 9, 6, 7]; sectors = 5; first = [0, 4616, 26670, 28030, 28038, 29398]; count = [8, 22054, 1360, 8, 1360]; nm = [1, 1, 2, 1, 2]; rows = [99, 99, 2264, 8, 2264]; sector: 29398; length: 29398; rawsite: 29398 × 5; rawkind: 29398 × 5; nc: 29398; mult: 29398; row: 29398; pat: 29398; mval: 601 × 2 × 51 × 10; estart: 11028; cg: 601 × 2 × 51 × 6; mindex: 601 × 244; rowbase = [0, 0, 0, 2264, 2272, 4536]; cellbase = [0, 0, 0, 2563980, 2564016, 5127996]; vrow: 6 × 5; vblock: 27216; multiplier: 20132; terms = 10; colmul: 5 × 5 × 797; vlength: 27216; vunit: 5 × 5; cstep: 4536; root: 4536; gap: 5510180; ngaps = 5510179; nvalues = 15584448; high: 15584448; low: 1449030; width: 487014; lift = 1.0.

The calls to `show` printed:

```text
[0.0001666089557575339538348375 +/- 4.66e-14]
```

## Proof

Comments that start with `-->` or `/->` are Lean's own output: what is new in the first goal and its hypotheses before the next tactic, apart from very long entries. In them, … is a subterm that hasn't changed since that goal or hypothesis was last shown.

```lean
-- A sum-of-squares lower bound for the Hubbard model. See solver/README.md.
set_option linter.unusedSectionVars false

/-! ## Ordered products of graded operators -/
namespace Hub
open Finset

lemma sum_split {M : Type} [AddCommMonoid M] (f : ℕ → M) (a b : ℕ) :
    ∑ t ∈ range (a * b), f t = ∑ i ∈ range a, ∑ j ∈ range b, f (i * b + j) := by
  induction a with
  | zero => simp
  | succ a ih => rw [Nat.succ_mul, sum_range_add, ih, sum_range_succ]

lemma sum_triangle (f : ℕ → ℕ → ℝ) (hf : ∀ a b, f a b = f b a) (n : ℕ) :
    ∑ a ∈ range n, ∑ b ∈ range (a + 1), (if a = b then 1 else 2) * f a b = ∑ a ∈ range n, ∑ b ∈ range n, f a b := by
  induction n with
  | zero => simp
  | succ n ih =>
    have h : ∑ b ∈ range n, (if n = b then 1 else 2) * f n b = ∑ b ∈ range n, (f n b + f b n) :=
      sum_congr rfl fun b hb => by rw [if_neg (mem_range.1 hb).ne', hf b n]; ring
    rw [sum_range_succ, ih, sum_range_succ, h]
    simp only [sum_range_succ, sum_add_distrib, if_true]; ring

section
variable {𝒜 : Type} [Ring 𝒜] {u v : ℕ → 𝒜} {n k : ℕ}

def oprod (u : ℕ → 𝒜) : ℕ → 𝒜
  | 0 => 1
  | n + 1 => oprod u n * u n

lemma oprod_congr (h : ∀ i < n, u i = v i) : oprod u n = oprod v n := by
  induction n with
  --> h : ∀ i < 0, u i = v i  ⊢ oprod u 0 = oprod v 0
  | zero => rfl
  --> ih : (∀ i < n, u i = v i) → oprod u n = oprod v n;  h : ∀ i < n + 1, u i = v i
  --> ⊢ oprod u (n + 1) = oprod v (n + 1)
  | succ n ih => rw [oprod, oprod, ih fun i hi => h i (by omega), h n (by omega)]

lemma oprod_pad (hk : k ≤ n) (h : ∀ i, k ≤ i → u i = 1) : oprod u n = oprod u k := by
  induction n, hk using Nat.le_induction with
  --> ⊢ oprod u k = oprod u k
  | base => rfl
  --> hn : k ≤ n;  ih : oprod u n = oprod u k  ⊢ oprod u (n + 1) = oprod u k
  | succ n hn ih => rw [oprod, ih, h n hn, mul_one]

lemma oprod_succ' : oprod u (n + 1) = u 0 * oprod (fun i => u (i + 1)) n := by
  induction n with
  --> ⊢ oprod u (0 + 1) = u 0 * oprod (fun i => u (i + 1)) 0
  | zero => simp [oprod]
  --> ih : oprod u (n + 1) = u 0 * oprod (fun i => u (i + 1)) n
  --> ⊢ oprod u (n + 1 + 1) = u 0 * oprod (fun i => u (i + 1)) (n + 1)
  | succ n ih => rw [oprod, ih, oprod, mul_assoc]

lemma oprod_star [StarRing 𝒜] : star (oprod u n) = oprod (fun i => star (u (n - 1 - i))) n := by
  induction n with
  --> ⊢ star (oprod u 0) = oprod (fun i => star (u (0 - 1 - i))) 0
  | zero => simp [oprod]
  | succ n ih =>
    --> ih : star (oprod u n) = oprod (fun i => star (u (n - 1 - i))) n
    --> ⊢ star (oprod u (n + 1)) = oprod (fun i => star (u (n + 1 - 1 - i))) (n + 1)
    conv_rhs => rw [oprod_succ']
    --> ⊢ star (oprod u (n + 1)) = star (u (n + 1 - 1 - 0)) * oprod (fun i => star (u (n + 1 - 1 - (i + 1)))) n
    rw [oprod, star_mul, ih]
    --> ⊢ star (u n) * oprod (fun i => star (u (n - 1 - i))) n = …
    congr 1
    --> ⊢ oprod (fun i => star (u (n - 1 - i))) n = oprod (fun i => star (u (n + 1 - 1 - (i + 1)))) n
    exact oprod_congr fun i _ => by congr 2; /-> i : ℕ;  x✝ : i < n  ⊢ n - 1 - i = n + 1 - 1 - (i + 1) -/ omega

lemma oprod_map {F : Type} [FunLike F 𝒜 𝒜] [MonoidHomClass F 𝒜 𝒜] (φ : F) :
    φ (oprod u n) = oprod (fun i => φ (u i)) n := by
  induction n with
  --> ⊢ φ (oprod u 0) = oprod (fun i => φ (u i)) 0
  | zero => simp [oprod]
  --> ih : φ (oprod u n) = oprod (fun i => φ (u i)) n
  --> ⊢ φ (oprod u (n + 1)) = oprod (fun i => φ (u i)) (n + 1)
  | succ n ih => rw [oprod, map_mul, ih, oprod]

variable [Algebra ℝ 𝒜]

/-- `a` and `b` commute up to the sign `(-1) ^ e`. -/
def Swap (e : ℕ) (a b : 𝒜) : Prop := a * b = (-1 : ℝ) ^ e • (b * a)

lemma Swap.mul {e f : ℕ} {z a b : 𝒜} (h : Swap e z a) (k : Swap f z b) : Swap (e + f) z (a * b) := by
  unfold Swap at *
  --> h : z * a = (-1) ^ e • (a * z);  k : z * b = (-1) ^ f • (b * z)
  --> ⊢ z * (a * b) = (-1) ^ (e + f) • (a * b * z)
  rw [← mul_assoc, h, smul_mul_assoc, mul_assoc, k, mul_smul_comm, smul_smul, pow_add, mul_assoc]

lemma sign_flip {e : ℕ} {a b : 𝒜} (h : a = (-1 : ℝ) ^ e • b) : b = (-1 : ℝ) ^ e • a := by
  rw [h, smul_smul, ← mul_pow]; /-> ⊢ b = (-1 * -1) ^ e • b -/ simp

lemma Swap.symm {e : ℕ} {a b : 𝒜} (h : Swap e a b) : Swap e b a := sign_flip h

lemma Swap.mod {e f : ℕ} {a b : 𝒜} (h : Swap e a b) (k : e % 2 = f % 2) : Swap f a b := by
  unfold Swap at *
  --> h : a * b = (-1) ^ e • (b * a)  ⊢ a * b = (-1) ^ f • (b * a)
  rw [h, neg_one_pow_eq_pow_mod_two, k, ← neg_one_pow_eq_pow_mod_two]

lemma Swap.oprod {z : 𝒜} {q : ℕ → ℕ} (h : ∀ i < n, Swap (q i) z (u i)) : Swap (∑ i ∈ range n, q i) z (oprod u n) := by
  induction n with
  --> h : ∀ i < 0, Swap (q i) z (u i)  ⊢ Swap (∑ i ∈ range 0, q i) z (Hub.oprod u 0)
  | zero => simp [Swap, Hub.oprod]
  --> ih : (∀ i < n, Swap (q i) z (u i)) → Swap (∑ i ∈ range n, q i) z (Hub.oprod u n)
  --> h : ∀ i < n + 1, Swap (q i) z (u i)  ⊢ Swap (∑ i ∈ range (n + 1), q i) z (Hub.oprod u (n + 1))
  | succ n ih => rw [sum_range_succ]; /-> ⊢ Swap (∑ x ∈ range n, q x + q n) z (Hub.oprod u (n + 1)) -/ exact (ih fun i hi => h i (by omega)).mul (h n (by omega))

lemma oprod_insert (q : ℕ → ℕ) (T : Finset ℕ) (a : ℕ) (ha : a ∉ T) (hn : a + 1 ≤ n)
    (h : ∀ i < n, a < i → Swap (q i) (u a) (u i)) :
    oprod (fun i => if i ∈ insert a T then u i else 1) n =
      (-1 : ℝ) ^ (∑ i ∈ range n, if i ∈ T then if a < i then q i else 0 else 0) •
        (oprod (fun i => if i ∈ T then u i else 1) n * u a) := by
  induction n, hn using Nat.le_induction with
  | base =>
    --> h : ∀ i < a + 1, a < i → Swap (q i) (u a) (u i)
    --> ⊢ oprod … (a + 1) = ((-1) ^ ∑ i ∈ range (a + 1), …) • (oprod (fun i => if i ∈ T then u i else 1) (a + 1) * u a)
    rw [sum_eq_zero fun i hi => by have : ¬a < i := by have := mem_range.1 hi; /-> i : ℕ;  hi : i ∈ range (a + 1);  this : i < a + 1 -/ omega
                                   --> i : ℕ;  hi : i ∈ range (a + 1)  ⊢ (if i ∈ T then if a < i then q i else 0 else 0) = 0
                                   simp [this]]
    --> ⊢ … = (-1) ^ 0 • …
    rw [oprod, oprod, oprod_congr (v := fun i => if i ∈ T then u i else 1) fun i hi => by simp [hi.ne]]
    --> ⊢ (oprod (fun i => if i ∈ T then u i else 1) a * if a ∈ insert a T then u a else 1) = (-1) ^ 0 • ((oprod (fun i => if i ∈ T then u i else 1) a * if a ∈ T then u a else 1) * u a)
    simp [ha]
  | succ n hn ih =>
    --> ih : (∀ i < n, a < i → Swap (q i) (u a) (u i)) → oprod (fun i => if i ∈ insert a T then u i else 1) n = ((-1) ^ ∑ i ∈ range n, if i ∈ T then if a < i then q i else 0 else 0) • (oprod (fun i => if i ∈ T then u i else 1) n * u a)
    --> h : ∀ i < n + 1, a < i → Swap (q i) (u a) (u i)
    --> ⊢ oprod … (n + 1) = ((-1) ^ ∑ i ∈ range (n + 1), …) • (oprod (fun i => if i ∈ T then u i else 1) (n + 1) * u a)
    have h1 : n ≠ a := by omega
    have h2 : a < n := hn
    have h3 : u a * u n = _ := h n (by omega) h2
    --> h3 : u a * u n = (-1) ^ q n • (u n * u a)
    rw [oprod, oprod, ih fun i hi => h i (by omega), sum_range_succ]
    --> ⊢ (((-1) ^ ∑ i ∈ range n, …) • (oprod (fun i => if i ∈ T then u i else 1) n * u a) * if n ∈ insert a T then u n else 1) = (-1) ^ ((∑ x ∈ range n, if x ∈ T then if a < x then q x else 0 else 0) + if n ∈ T then if a < n then q n else 0 else 0) • ((oprod (fun i => if i ∈ T then u i else 1) n * if n ∈ T then u n else 1) * u a)
    by_cases hT : n ∈ T
    --> hT : n ∈ T
    · simp only [mem_insert, hT, h2, or_true, if_true, smul_mul_assoc, mul_assoc, h3, mul_smul_comm, smul_smul, pow_add]
    --> hT : n ∉ T
    · simp only [mem_insert, hT, h1, or_false, if_false, mul_one, add_zero]

/-- Dropping the factors that are one, and permuting the others. -/
lemma oprod_reorder (p σ τ : ℕ → ℕ) (hc : ∀ i < n, ∀ j < i, Swap (p j * p i) (u j) (u i))
    (hσ : ∀ l < k, σ l < n ∧ τ (σ l) = l) (hτ : ∀ i < n, u i = 1 ∨ (τ i < k ∧ σ (τ i) = i)) :
    oprod u n = (-1 : ℝ) ^ (∑ l ∈ range k, p (σ l) * ∑ i ∈ range l, if σ l < σ i then p (σ i) else 0) •
      oprod (fun l => u (σ l)) k := by
  have h0 : oprod u n = oprod (fun i => if i ∈ (range k).image σ then u i else 1) n :=
    oprod_congr fun i hi => by
      --> i : ℕ;  hi : i < n  ⊢ u i = if i ∈ image σ (range k) then u i else 1
      rcases hτ i hi with h | h
      --> h : u i = 1
      · simp [h]
      --> h : τ i < k ∧ σ (τ i) = i
      · rw [if_pos (mem_image.2 ⟨τ i, mem_range.2 h.1, h.2⟩)]
  rw [h0]; clear h0 hτ
  --> ⊢ oprod (fun i => if i ∈ image σ (range k) then u i else 1) n = …
  induction k with
  --> hσ : ∀ l < 0, σ l < n ∧ τ (σ l) = l
  --> ⊢ oprod (fun i => if i ∈ image σ (range 0) then u i else 1) n = ((-1) ^ ∑ l ∈ range 0, …) • oprod (fun l => u (σ l)) 0
  | zero => simpa [oprod] using oprod_pad (u := fun _ => (1 : 𝒜)) (Nat.zero_le n) (by simp)
  | succ k ih =>
    --> ih : (∀ l < k, σ l < n ∧ τ (σ l) = l) → oprod (fun i => if i ∈ image σ (range k) then u i else 1) n = ((-1) ^ ∑ l ∈ range k, p (σ l) * ∑ i ∈ range l, if σ l < σ i then p (σ i) else 0) • oprod (fun l => u (σ l)) k
    --> hσ : ∀ l < k + 1, σ l < n ∧ τ (σ l) = l
    --> ⊢ oprod (fun i => if i ∈ image σ (range (k + 1)) then u i else 1) n = ((-1) ^ ∑ l ∈ range (k + 1), …) • oprod (fun l => u (σ l)) (k + 1)
    have inj : ∀ i < k + 1, ∀ j < k + 1, σ i = σ j → i = j := fun i hi j hj e => by
      --> i : ℕ;  hi : i < k + 1;  j : ℕ;  hj : j < k + 1;  e : σ i = σ j  ⊢ i = j
      rw [← (hσ i hi).2, e, (hσ j hj).2]
    have h1 : σ k ∉ (range k).image σ := by
      simp only [mem_image, mem_range]
      --> ⊢ ¬∃ a < k, σ a = σ k
      rintro ⟨i, hi, e⟩
      --> i : ℕ;  hi : i < k;  e : σ i = σ k  ⊢ False
      have := inj i (by omega) k (by omega) e; /-> this : i = k -/ omega
    have h2 : (range k).image σ ⊆ range n := image_subset_iff.2 fun i hi =>
      mem_range.2 (hσ i (by have := mem_range.1 hi; omega)).1
    rw [sum_range_succ, range_add_one, image_insert,
      oprod_insert (fun i => p (σ k) * p i) _ _ h1 (hσ k (by omega)).1 fun i hi h => hc i hi _ h,
      ih fun l hl => hσ l (by omega), sum_ite_mem, inter_eq_right.2 h2,
      sum_image fun i hi j hj => inj i (by have := mem_range.1 hi; omega) j (by have := mem_range.1 hj; /-> i : ℕ;  hi : i ∈ ↑(range k);  j : ℕ;  hj : j ∈ ↑(range k);  this : j < k  ⊢ j < k + 1 -/ omega),
      smul_mul_assoc, smul_smul, ← pow_add, oprod, add_comm, mul_sum]
    --> ⊢ (-1) ^ ((∑ l ∈ range k, …) + ∑ x ∈ range k, if σ k < σ x then p (σ k) * p (σ x) else 0) • (oprod (fun l => u (σ l)) k * u (σ k)) = (-1) ^ ((∑ x ∈ range k, p (σ x) * ∑ i ∈ range x, if σ x < σ i then p (σ i) else 0) + ∑ i ∈ range k, p (σ k) * if σ k < σ i then p (σ i) else 0) • (oprod (fun l => u (σ l)) k * u (σ k))
    simp only [mul_ite, mul_zero]

lemma oprod_merge [StarRing 𝒜] (e : ℕ → ℕ → ℕ) (h : ∀ l < n, ∀ i < l, Swap (e l i) (star (u l)) (star (u i) * v i)) :
    star (oprod u n) * oprod v n = (-1 : ℝ) ^ (∑ l ∈ range n, ∑ i ∈ range l, e l i) • oprod (fun i => star (u i) * v i) n := by
  induction n with
  --> h : ∀ l < 0, ∀ i < l, Swap (e l i) (star (u l)) (star (u i) * v i)
  --> ⊢ star (oprod u 0) * oprod v 0 = ((-1) ^ ∑ l ∈ range 0, ∑ i ∈ range l, e l i) • oprod (fun i => star (u i) * v i) 0
  | zero => simp [oprod]
  | succ n ih =>
    --> ih : (∀ l < n, ∀ i < l, Swap (e l i) (star (u l)) (star (u i) * v i)) → star (oprod u n) * oprod v n = ((-1) ^ ∑ l ∈ range n, ∑ i ∈ range l, e l i) • oprod (fun i => star (u i) * v i) n
    --> h : ∀ l < n + 1, ∀ i < l, Swap (e l i) (star (u l)) (star (u i) * v i)
    --> ⊢ star (oprod u (n + 1)) * oprod v (n + 1) = ((-1) ^ ∑ l ∈ range (n + 1), ∑ i ∈ range l, e l i) • oprod (fun i => star (u i) * v i) (n + 1)
    have h1 : _ * _ = _ := Swap.oprod (h n (by omega))
    --> h1 : star (u n) * oprod (fun i => star (u i) * v i) n = ((-1) ^ ∑ i ∈ range n, e n i) • (oprod (fun i => star (u i) * v i) n * star (u n))
    rw [oprod, oprod, oprod, star_mul, mul_assoc, ← mul_assoc _ _ (v n), ih fun l hl => h l (by omega),
      smul_mul_assoc, mul_smul_comm, ← mul_assoc, h1, smul_mul_assoc, smul_smul, sum_range_succ, pow_add, mul_assoc]

lemma oprod_smul (c : ℕ → ℝ) : oprod (fun i => c i • u i) n = (∏ i ∈ range n, c i) • oprod u n := by
  induction n with
  --> ⊢ oprod (fun i => c i • u i) 0 = (∏ i ∈ range 0, c i) • oprod u 0
  | zero => simp [oprod]
  --> ih : oprod (fun i => c i • u i) n = (∏ i ∈ range n, c i) • oprod u n
  --> ⊢ oprod (fun i => c i • u i) (n + 1) = (∏ i ∈ range (n + 1), c i) • oprod u (n + 1)
  | succ n ih => rw [oprod, ih, oprod, prod_range_succ, smul_mul_smul_comm]

omit [Algebra ℝ 𝒜] in
lemma oprod_sum (r : ℕ → ℕ) (z : ℕ → ℕ → 𝒜) : oprod (fun i => ∑ d ∈ range (r i), z i d) n =
    ∑ c ∈ range (∏ i ∈ range n, r i), oprod (fun i => z i (c / (∏ l ∈ range i, r l) % r i)) n := by
  induction n with
  --> ⊢ oprod (fun i => ∑ d ∈ range (r i), z i d) 0 = ∑ c ∈ range (∏ i ∈ range 0, r i), oprod … 0
  | zero => simp [oprod]
  | succ n ih =>
    --> ih : oprod (fun i => ∑ d ∈ range (r i), z i d) n = ∑ c ∈ range (∏ i ∈ range n, r i), oprod (fun i => z i ((c / ∏ l ∈ range i, r l) % r i)) n
    --> ⊢ oprod (fun i => ∑ d ∈ range (r i), z i d) (n + 1) = ∑ c ∈ range (∏ i ∈ range (n + 1), r i), oprod … (n + 1)
    rw [oprod, ih, prod_range_succ, Nat.mul_comm, sum_split, mul_sum]
    --> ⊢ ∑ i ∈ range (r n), (∑ c ∈ range (∏ i ∈ range n, r i), oprod … n) * z n i = ∑ i ∈ range (r n), ∑ j ∈ range (∏ x ∈ range n, r x), oprod (fun i_1 => z i_1 (((i * ∏ x ∈ range n, r x + j) / ∏ l ∈ range i_1, r l) % r i_1)) (n + 1)
    refine sum_congr rfl fun d hd => ?_
    --> d : ℕ;  hd : d ∈ range (r n)
    --> ⊢ … * z n d = ∑ j ∈ range (∏ x ∈ range n, r x), oprod (fun i => z i (((d * ∏ x ∈ range n, r x + j) / ∏ l ∈ range i, r l) % r i)) (n + 1)
    rw [sum_mul]
    --> ⊢ ∑ i ∈ range (∏ i ∈ range n, r i), oprod (fun i_1 => z i_1 ((i / ∏ l ∈ range i_1, r l) % r i_1)) n * z n d = …
    refine sum_congr rfl fun c hc => ?_
    --> c : ℕ;  hc : c ∈ range (∏ x ∈ range n, r x)
    --> ⊢ oprod (fun i => z i ((c / ∏ l ∈ range i, r l) % r i)) n * z n d = oprod (fun i => z i (((d * ∏ x ∈ range n, r x + c) / ∏ l ∈ range i, r l) % r i)) (n + 1)
    rw [mem_range] at hd hc
    --> hd : d < r n;  hc : c < ∏ x ∈ range n, r x
    rw [oprod]
    --> ⊢ … = oprod … n * z n (((d * ∏ x ∈ range n, r x + c) / ∏ l ∈ range n, r l) % r n)
    congr 1
    --> ⊢ oprod (fun i => z i ((c / ∏ l ∈ range i, r l) % r i)) n = oprod (fun i => z i (((d * ∏ x ∈ range n, r x + c) / ∏ l ∈ range i, r l) % r i)) n
    · refine oprod_congr fun i hi => ?_
      --> i : ℕ;  hi : i < n
      --> ⊢ z i ((c / ∏ l ∈ range i, r l) % r i) = z i (((d * ∏ x ∈ range n, r x + c) / ∏ l ∈ range i, r l) % r i)
      obtain ⟨t, ht⟩ := prod_dvd_prod_of_subset (range (i + 1)) (range n) r (range_subset_range.2 hi)
      --> t : ℕ;  ht : ∏ i ∈ range n, r i = (∏ i ∈ range (i + 1), r i) * t
      rw [← Nat.mod_mul_right_div_self, ← Nat.mod_mul_right_div_self, ← prod_range_succ, ht, mul_left_comm, Nat.mul_add_mod]
    --> ⊢ z n d = z n (((d * ∏ x ∈ range n, r x + c) / ∏ l ∈ range n, r l) % r n)
    · rw [add_comm, Nat.add_mul_div_right _ _ (by omega), Nat.div_eq_of_lt hc, zero_add, Nat.mod_eq_of_lt hd]
end

/-- Collecting terms by their word. -/
lemma sum_gather (a b c K I : ℕ) (F val : ℕ → ℕ → ℕ → ℝ) (W : ℕ → ℝ) (fe fu : ℕ → ℕ → ℕ → ℕ) (back : ℕ → ℕ → ℕ)
    (h : ∀ m < a, ∀ x < b, ∀ y < c, F m x y ≠ 0 → x < 64 ∧ y < 64 ∧ fe m x y < K ∧ fu m x y < I ∧
      back (fe m x y) (fu m x y) = 4096 * m + 64 * x + y ∧ val m x y = W (fe m x y)) :
    ∑ m ∈ range a, ∑ x ∈ range b, ∑ y ∈ range c, F m x y * val m x y =
    ∑ e ∈ range K, ∑ u ∈ range I, (if back e u / 4096 < a ∧ back e u / 64 % 64 < b ∧ back e u % 64 < c ∧
      fe (back e u / 4096) (back e u / 64 % 64) (back e u % 64) = e ∧ fu (back e u / 4096) (back e u / 64 % 64) (back e u % 64) = u
      then F (back e u / 4096) (back e u / 64 % 64) (back e u % 64) else 0) * W e := by
  have key : ∀ t ∈ range a ×ˢ range b ×ˢ range c, F t.1 t.2.1 t.2.2 * val t.1 t.2.1 t.2.2 ≠ 0 → _ := fun t ht h0 =>
    h t.1 (by simp at ht; omega) t.2.1 (by simp at ht; omega) t.2.2 (by simp at ht; omega) (left_ne_zero_of_mul h0)
  --> key : ∀ t ∈ range a ×ˢ range b ×ˢ range c, F t.1 t.2.1 t.2.2 * val t.1 t.2.1 t.2.2 ≠ 0 → t.2.1 < 64 ∧ t.2.2 < 64 ∧ fe t.1 t.2.1 t.2.2 < K ∧ fu t.1 t.2.1 t.2.2 < I ∧ back (fe t.1 t.2.1 t.2.2) (fu t.1 t.2.1 t.2.2) = 4096 * t.1 + 64 * t.2.1 + t.2.2 ∧ val t.1 t.2.1 t.2.2 = W (fe t.1 t.2.1 t.2.2)
  simp only [← sum_product']
  refine sum_bij_ne_zero (fun t _ _ => (fe t.1 t.2.1 t.2.2, fu t.1 t.2.1 t.2.2)) ?_ ?_ ?_ ?_
  --> ⊢ ∀ a_1 ∈ range a ×ˢ range b ×ˢ range c, F a_1.1 a_1.2.1 a_1.2.2 * val a_1.1 a_1.2.1 a_1.2.2 ≠ 0 → (fe a_1.1 a_1.2.1 a_1.2.2, fu a_1.1 a_1.2.1 a_1.2.2) ∈ range K ×ˢ range I
  · intro t ht h0
    --> t : ℕ × ℕ × ℕ;  ht : t ∈ range a ×ˢ range b ×ˢ range c
    --> h0 : F t.1 t.2.1 t.2.2 * val t.1 t.2.1 t.2.2 ≠ 0
    --> ⊢ (fe t.1 t.2.1 t.2.2, fu t.1 t.2.1 t.2.2) ∈ range K ×ˢ range I
    have := key t ht h0
    --> this : t.2.1 < 64 ∧ t.2.2 < 64 ∧ fe t.1 t.2.1 t.2.2 < K ∧ fu t.1 t.2.1 t.2.2 < I ∧ back (fe t.1 t.2.1 t.2.2) (fu t.1 t.2.1 t.2.2) = 4096 * t.1 + 64 * t.2.1 + t.2.2 ∧ val t.1 t.2.1 t.2.2 = W (fe t.1 t.2.1 t.2.2)
    simp [this.2.2.1, this.2.2.2.1]
  --> ⊢ ∀ a₁ ∈ range a ×ˢ range b ×ˢ range c, F a₁.1 a₁.2.1 a₁.2.2 * val a₁.1 a₁.2.1 a₁.2.2 ≠ 0 → ∀ a₂ ∈ range a ×ˢ range b ×ˢ range c, F a₂.1 a₂.2.1 a₂.2.2 * val a₂.1 a₂.2.1 a₂.2.2 ≠ 0 → (fe a₁.1 a₁.2.1 a₁.2.2, fu a₁.1 a₁.2.1 a₁.2.2) = (fe a₂.1 a₂.2.1 a₂.2.2, fu a₂.1 a₂.2.1 a₂.2.2) → a₁ = a₂
  · intro t ht h0 s hs h1 e
    --> t : ℕ × ℕ × ℕ;  ht : t ∈ range a ×ˢ range b ×ˢ range c
    --> h0 : F t.1 t.2.1 t.2.2 * val t.1 t.2.1 t.2.2 ≠ 0;  s : ℕ × ℕ × ℕ
    --> hs : s ∈ range a ×ˢ range b ×ˢ range c;  h1 : F s.1 s.2.1 s.2.2 * val s.1 s.2.1 s.2.2 ≠ 0
    --> e : (fe t.1 t.2.1 t.2.2, fu t.1 t.2.1 t.2.2) = (fe s.1 s.2.1 s.2.2, fu s.1 s.2.1 s.2.2)  ⊢ t = s
    obtain ⟨a1, a2, -, -, a3, -⟩ := key t ht h0
    --> a1 : t.2.1 < 64;  a2 : t.2.2 < 64
    --> a3 : back (fe t.1 t.2.1 t.2.2) (fu t.1 t.2.1 t.2.2) = 4096 * t.1 + 64 * t.2.1 + t.2.2
    obtain ⟨b1, b2, -, -, b3, -⟩ := key s hs h1
    --> b1 : s.2.1 < 64;  b2 : s.2.2 < 64
    --> b3 : back (fe s.1 s.2.1 s.2.2) (fu s.1 s.2.1 s.2.2) = 4096 * s.1 + 64 * s.2.1 + s.2.2
    rw [Prod.mk.injEq] at e
    --> e : fe t.1 t.2.1 t.2.2 = fe s.1 s.2.1 s.2.2 ∧ fu t.1 t.2.1 t.2.2 = fu s.1 s.2.1 s.2.2
    rw [e.1, e.2] at a3
    --> a3 : back (fe s.1 s.2.1 s.2.2) (fu s.1 s.2.1 s.2.2) = 4096 * t.1 + 64 * t.2.1 + t.2.2
    ext <;> omega
  · rintro ⟨e, u⟩ _ h0
    --> e u : ℕ;  a✝ : (e, u) ∈ range K ×ˢ range I
    --> ⊢ ∃ a_1, ∃ (_ : a_1 ∈ range a ×ˢ range b ×ˢ range c) (_ : F a_1.1 a_1.2.1 a_1.2.2 * val a_1.1 a_1.2.1 a_1.2.2 ≠ 0), (fe a_1.1 a_1.2.1 a_1.2.2, fu a_1.1 a_1.2.1 a_1.2.2) = (e, u)
    obtain ⟨⟨a1, a2, a3, a4, a5⟩, h1⟩ := ite_ne_right_iff.1 (left_ne_zero_of_mul h0)
    --> h1 : F (back (e, u).1 (e, u).2 / 4096) (back (e, u).1 (e, u).2 / 64 % 64) (back (e, u).1 (e, u).2 % 64) ≠ 0
    --> a1 : back (e, u).1 (e, u).2 / 4096 < a;  a2 : back (e, u).1 (e, u).2 / 64 % 64 < b
    --> a3 : back (e, u).1 (e, u).2 % 64 < c
    --> a4 : fe (back (e, u).1 (e, u).2 / 4096) (back (e, u).1 (e, u).2 / 64 % 64) (back (e, u).1 (e, u).2 % 64) = (e, u).1
    --> a5 : fu (back (e, u).1 (e, u).2 / 4096) (back (e, u).1 (e, u).2 / 64 % 64) (back (e, u).1 (e, u).2 % 64) = (e, u).2
    refine ⟨(back e u / 4096, back e u / 64 % 64, back e u % 64), by simpa using ⟨a1, a2, a3⟩, mul_ne_zero h1 ?_, Prod.ext a4 a5⟩
    --> ⊢ val (back e u / 4096, back e u / 64 % 64, back e u % 64).1 (back e u / 4096, back e u / 64 % 64, back e u % 64).2.1 (back e u / 4096, back e u / 64 % 64, back e u % 64).2.2 ≠ 0
    exact fun h2 => right_ne_zero_of_mul h0 (by rw [← a4, ← (h _ a1 _ a2 _ a3 h1).2.2.2.2.2]; /-> h2 : val (back e u / 4096, back e u / 64 % 64, back e u % 64).1 (back e u / 4096, back e u / 64 % 64, back e u % 64).2.1 (back e u / 4096, back e u / 64 % 64, back e u % 64).2.2 = 0  ⊢ val (back (e, u).1 (e, u).2 / 4096) (back (e, u).1 (e, u).2 / 64 % 64) (back (e, u).1 (e, u).2 % 64) = 0 -/ exact h2)
  · rintro ⟨m, x, y⟩ ht h0
    --> m x y : ℕ;  ht : (m, x, y) ∈ range a ×ˢ range b ×ˢ range c
    --> h0 : F (m, x, y).1 (m, x, y).2.1 (m, x, y).2.2 * val (m, x, y).1 (m, x, y).2.1 (m, x, y).2.2 ≠ 0
    --> ⊢ (long)
    obtain ⟨a1, a2, -, -, a3, a4⟩ := key _ ht h0
    --> a1 : (m, x, y).2.1 < 64;  a2 : (m, x, y).2.2 < 64
    --> a3 : back (fe (m, x, y).1 (m, x, y).2.1 (m, x, y).2.2) (fu (m, x, y).1 (m, x, y).2.1 (m, x, y).2.2) = 4096 * (m, x, y).1 + 64 * (m, x, y).2.1 + (m, x, y).2.2
    --> a4 : val (m, x, y).1 (m, x, y).2.1 (m, x, y).2.2 = W (fe (m, x, y).1 (m, x, y).2.1 (m, x, y).2.2)
    --> ⊢ (long)
    simp only [mem_product, mem_range] at ht a1 a2 a3 a4 ⊢
    --> a1 : x < 64;  a2 : y < 64;  a3 : back (fe m x y) (fu m x y) = 4096 * m + 64 * x + y
    --> a4 : val m x y = W (fe m x y);  ht : m < a ∧ x < b ∧ y < c  ⊢ (long)
    have e1 : (4096 * m + 64 * x + y) / 4096 = m := by omega
    have e2 : (4096 * m + 64 * x + y) / 64 % 64 = x := by omega
    have e3 : (4096 * m + 64 * x + y) % 64 = y := by omega
    simp only [a3, e1, e2, e3, ht, a4, and_self, if_true]

lemma psd_factor {n : ℕ} {Y : ℕ → ℕ → ℝ} (h : Numerics.psd n Y) (hs : ∀ i j, Y i j = Y j i) :
    ∃ (m : ℕ) (v : Fin m → ℕ → ℝ), ∀ i < n, ∀ j < n, Y i j = ∑ k, v k i * v k j := …  -- left out, as it's proved elsewhere

end Hub

/-! ## The certificate, for any symmetric positive functional -/
namespace Hub
open Finset Numerics

/-- `E s x` is the operator number `x` at the site `s` of the window, and `ω` is a symmetric state, not normalised. -/
structure Model (𝒜 : Type) [Ring 𝒜] [Algebra ℝ 𝒜] [StarRing 𝒜] where
  E : ℕ → ℕ → 𝒜
  ω : 𝒜 →ₗ[ℝ] ℝ
  pos : ∀ A, 0 ≤ ω (star A * A)
  real : ∀ A, ω (star A) = ω A
  one : ∀ s, E s 0 = 1
  adjoint : ∀ s, ∀ x < 16, star (E s x) = E s (adj x)
  mul : ∀ s, ∀ x < 16, ∀ y < 16, star (E s x) * E s y = ∑ d ∈ range (nres (kindof x) (kindof y)), coef x y d • E s (res x y d)
  comm : ∀ s < 256, ∀ t < 256, s ≠ t → ∀ x < 16, ∀ y < 16, Swap (odd (kindof x) * odd (kindof y)) (E s x) (E t y)
  norm : ∀ s, ∀ x < 16, ∃ D, star (E s x) * E s x + star D * D = 1
  rot : ∀ h < 8, ∃ φ : 𝒜 →⋆ₐ[ℝ] 𝒜, (∀ A, ω (φ A) = ω A) ∧ ∀ s < 256, ∀ x, φ (E s x) = E (act h s) x
  shift : ∀ dx dy : ℕ, ∃ φ : 𝒜 →⋆ₐ[ℝ] 𝒜, (∀ A, ω (φ A) = ω A) ∧
    ∀ s t x, t % 16 = s % 16 + dx → t / 16 = s / 16 + dy → φ (E s x) = E t x
  hcomp : ∀ t < 10, ∀ m < 3, component t m < 16 ∧ kindof (component t m) = t
  hadj : ∀ x < 16, adj x < 16 ∧ (x = 0 ∨ kindof x ≠ 0) ∧ odd (kindof (adj x)) = odd (kindof x)
  hres : ∀ x < 16, ∀ y < 16, ∀ d < nres (kindof x) (kindof y), res x y d < 16 ∧
    kindof (res x y d) = reskind (kindof x) (kindof y) d ∧ ((kindof x ≠ 0 ∧ kindof y ≠ 0) ∨ coef x y d = 1)

lemma site_lt (a l : ℕ) : site a l < 256 := Nat.mod_lt _ (by norm_num)
lemma act_zero (s : ℕ) : act 0 s = s := by simp [act]; /-> ⊢ s / 16 * 16 + s % 16 = s -/ omega
lemma act_lt : ∀ g < 8, ∀ s < 256, act g s < 256 := by decide +kernel
lemma act_act : ∀ h < 8, ∀ g < 8, ∀ s < 256, act h (act g s) = act (gmul h g) s := by decide +kernel
lemma gram_symm (s r i j : ℕ) : gram s r i j = gram s r j i := by unfold gram; /-> ⊢ lower s r (max i j) (min i j) = lower s r (max j i) (min j i) -/ rw [max_comm, min_comm]

lemma sum_gmul (h : ℕ) (hh : h < 8) (f : ℕ → ℝ) : ∑ g ∈ range 8, f g = ∑ g ∈ range 8, f (gmul h g) := by
  interval_cases h <;> simp [sum_range_succ, gmul] <;> ring

lemma of_flag {p : Prop} [Decidable p] (h : (if p then 1 else 0 : ℕ) = 1) : p := by
  by_contra hp; simp [hp] at h

lemma of_sum {k : ℕ} {p : ℕ → Prop} [DecidablePred p] (h : ∑ l ∈ range k, (if p l then 0 else 1 : ℕ) = 0) : ∀ l < k, p l := by
  intro l hl
  by_contra hp
  simpa [hp] using sum_eq_zero_iff.1 h l (mem_range.2 hl)

/-- The product of the structure constants on the first `n` sites of a frame. -/
noncomputable def factor (n a b f c m x y : ℕ) : ℝ := ∏ i ∈ range n, coef (op a m x i) (op b m y (fslot f i)) (digit a b f c i)

lemma digit_eq (a b f c i : ℕ) : digit a b f c i = c / (∏ l ∈ range i, radix a b f l) % radix a b f i := by
  unfold digit; split_ifs with h
  --> h : radix a b f i = 1  ⊢ 0 = (c / ∏ l ∈ range i, radix a b f l) % radix a b f i
  · rw [h, Nat.mod_one]
  --> h : ¬radix a b f i = 1
  --> ⊢ (c / ∏ l ∈ range i, radix a b f l) % radix a b f i = (c / ∏ l ∈ range i, radix a b f l) % radix a b f i
  · rfl

lemma digit_lt {a b f c i : ℕ} (hc : c < many a b f) (hi : i < fsize f) : digit a b f c i < radix a b f i := by
  rw [digit_eq]
  --> ⊢ (c / ∏ l ∈ range i, radix a b f l) % radix a b f i < radix a b f i
  refine Nat.mod_lt _ (Nat.pos_of_ne_zero fun h => ?_)
  --> h : radix a b f i = 0  ⊢ False
  rw [many, prod_eq_zero (mem_range.2 hi) h] at hc; /-> hc : c < 0 -/ omega

namespace Model
variable {𝒜 : Type} [Ring 𝒜] [Algebra ℝ 𝒜] [StarRing 𝒜] (M : Model 𝒜)
include M

lemma op_spec (a m x l : ℕ) : op a m x l < 16 ∧ kindof (op a m x l) = kind a l :=
  M.hcomp _ (by unfold kind; split_ifs <;> omega) _ (by omega)

lemma op_lt {a m x l : ℕ} : op a m x l < 16 := (M.op_spec a m x l).1
lemma op_kind (a m x l : ℕ) : kindof (op a m x l) = kind a l := (M.op_spec a m x l).2

lemma eq_one {s x : ℕ} (hx : x < 16) (h : kindof x = 0) : M.E s x = 1 := by
  rw [(M.hadj x hx).2.1.resolve_right (not_not.2 h), M.one]

lemma op_one {s a m x l : ℕ} (h : length a ≤ l) : M.E s (op a m x l) = 1 :=
  M.eq_one M.op_lt (by rw [M.op_kind, kind, if_neg (by omega)])

def W (s x : ℕ → ℕ) (n : ℕ) : 𝒜 := oprod (fun i => M.E (s i) (x i)) n

lemma one_nonneg : 0 ≤ M.ω 1 := by simpa using M.pos 1

lemma word_le (s x : ℕ → ℕ) (n : ℕ) (hx : ∀ i < n, x i < 16) : |M.ω (M.W s x n)| ≤ M.ω 1 := by
  have h : ∀ B, M.ω (star (M.W s x n * B) * (M.W s x n * B)) ≤ M.ω (star B * B) := by
    unfold W
    --> ⊢ ∀ (B : 𝒜), M.ω (star (oprod (fun i => M.E (s i) (x i)) n * B) * (oprod (fun i => M.E (s i) (x i)) n * B)) ≤ M.ω (star B * B)
    induction n with
    --> hx : ∀ i < 0, x i < 16
    --> ⊢ ∀ (B : 𝒜), M.ω (star (oprod (fun i => M.E (s i) (x i)) 0 * B) * (oprod (fun i => M.E (s i) (x i)) 0 * B)) ≤ M.ω (star B * B)
    | zero => simp [oprod]
    | succ n ih =>
      --> ih : (∀ i < n, x i < 16) → ∀ (B : 𝒜), M.ω (star (oprod (fun i => M.E (s i) (x i)) n * B) * (oprod (fun i => M.E (s i) (x i)) n * B)) ≤ M.ω (star B * B)
      --> hx : ∀ i < n + 1, x i < 16
      --> ⊢ ∀ (B : 𝒜), M.ω (star (oprod (fun i => M.E (s i) (x i)) (n + 1) * B) * (oprod (fun i => M.E (s i) (x i)) (n + 1) * B)) ≤ M.ω (star B * B)
      intro B
      --> B : 𝒜
      obtain ⟨D, hD⟩ := M.norm (s n) (x n) (hx n (by omega))
      --> D : 𝒜;  hD : star (M.E (s n) (x n)) * M.E (s n) (x n) + star D * D = 1
      rw [oprod, mul_assoc]
      --> ⊢ M.ω (star (oprod (fun i => M.E (s i) (x i)) n * (M.E (s n) (x n) * B)) * (oprod (fun i => M.E (s i) (x i)) n * (M.E (s n) (x n) * B))) ≤ M.ω (star B * B)
      refine (ih (fun i hi => hx i (by omega)) _).trans ?_
      --> ⊢ M.ω (star (M.E (s n) (x n) * B) * (M.E (s n) (x n) * B)) ≤ M.ω (star B * B)
      have h1 := congrArg (fun Z => M.ω (star B * (Z * B))) hD
      --> h1 : M.ω (star B * ((star (M.E (s n) (x n)) * M.E (s n) (x n) + star D * D) * B)) = M.ω (star B * (1 * B))
      have h2 := M.pos (D * B)
      --> h2 : 0 ≤ M.ω (star (D * B) * (D * B))
      simp only [add_mul, mul_add, map_add, one_mul, star_mul, mul_assoc] at h1 h2 ⊢
      --> h1 : M.ω (star B * (star (M.E (s n) (x n)) * (M.E (s n) (x n) * B))) + M.ω (star B * (star D * (D * B))) = M.ω (star B * B)
      --> h2 : 0 ≤ M.ω (star B * (star D * (D * B)))
      --> ⊢ M.ω (star B * (star (M.E (s n) (x n)) * (M.E (s n) (x n) * B))) ≤ M.ω (star B * B)
      linarith
  have h0 := h 1
  --> h0 : M.ω (star (M.W s x n * 1) * (M.W s x n * 1)) ≤ M.ω (star 1 * 1)
  have h1 := M.pos (1 + M.W s x n)
  --> h1 : 0 ≤ M.ω (star (1 + M.W s x n) * (1 + M.W s x n))
  have h2 := M.pos (1 - M.W s x n)
  --> h2 : 0 ≤ M.ω (star (1 - M.W s x n) * (1 - M.W s x n))
  simp only [star_add, star_sub, star_one, add_mul, mul_add, sub_mul, mul_sub, map_add, map_sub, one_mul, mul_one, M.real] at h0 h1 h2
  --> h0 : M.ω (star (M.W s x n) * M.W s x n) ≤ M.ω 1
  --> h1 : 0 ≤ M.ω 1 + M.ω (M.W s x n) + (M.ω (M.W s x n) + M.ω (star (M.W s x n) * M.W s x n))
  --> h2 : 0 ≤ M.ω 1 - M.ω (M.W s x n) - (M.ω (M.W s x n) - M.ω (star (M.W s x n) * M.W s x n))
  rw [abs_le]; /-> ⊢ -M.ω 1 ≤ M.ω (M.W s x n) ∧ M.ω (M.W s x n) ≤ M.ω 1 -/ constructor <;> linarith

/-- A component of the string `a`, moved by `g`. -/
noncomputable def str (a g m x : ℕ) : 𝒜 := M.W (fun l => act g (site a l)) (op a m x) (length a)

noncomputable def itemWord (a b g f c m x y : ℕ) : 𝒜 :=
  M.W (fsite a b g f) (fun i => res (op a m x i) (op b m y (fslot f i)) (digit a b f c i)) (fsize f)

lemma res_spec {a b f c i : ℕ} (m x y : ℕ) (hc : c < many a b f) (hi : i < fsize f) :
    res (op a m x i) (op b m y (fslot f i)) (digit a b f c i) < 16 ∧
    kindof (res (op a m x i) (op b m y (fslot f i)) (digit a b f c i)) = reskind (kind a i) (kind b (fslot f i)) (digit a b f c i) ∧
    ((kind a i ≠ 0 ∧ kind b (fslot f i) ≠ 0) ∨ coef (op a m x i) (op b m y (fslot f i)) (digit a b f c i) = 1) := by
  have := M.hres (op a m x i) M.op_lt (op b m y (fslot f i)) M.op_lt (digit a b f c i)
  rw [M.op_kind, M.op_kind] at this
  --> this : digit a b f c i < nres (kind a i) (kind b (fslot f i)) → res (op a m x i) (op b m y (fslot f i)) (digit a b f c i) < 16 ∧ kindof (res (op a m x i) (op b m y (fslot f i)) (digit a b f c i)) = reskind (kind a i) (kind b (fslot f i)) (digit a b f c i) ∧ (kind a i ≠ 0 ∧ kind b (fslot f i) ≠ 0 ∨ coef (op a m x i) (op b m y (fslot f i)) (digit a b f c i) = 1)
  exact this (digit_lt hc hi)

lemma factor_eq {a b f c lo n : ℕ} (m x y : ℕ) (hc : c < many a b f) (hn : lo + n ≤ fsize f)
    (h : ∀ i < fsize f, min (kind a i) (kind b (fslot f i)) = 0 ∨ (lo ≤ i ∧ i < lo + n)) :
    factor (fsize f) a b f c m x y = ∏ i ∈ range n, coef (op a m x (lo + i)) (op b m y (fslot f (lo + i))) (digit a b f c (lo + i)) := by
  rw [factor, ← prod_subset (s₁ := Ico lo (lo + n)), prod_Ico_eq_prod_range, Nat.add_sub_cancel_left]
  --> ⊢ Ico lo (lo + n) ⊆ range (fsize f)
  · exact fun i hi => mem_range.2 ((mem_Ico.1 hi).2.trans_le hn)
  --> ⊢ ∀ x_1 ∈ range (fsize f), x_1 ∉ Ico lo (lo + n) → coef (op a m x x_1) (op b m y (fslot f x_1)) (digit a b f c x_1) = 1
  · intro i hi ho
    --> i : ℕ;  hi : i ∈ range (fsize f);  ho : i ∉ Ico lo (lo + n)
    --> ⊢ coef (op a m x i) (op b m y (fslot f i)) (digit a b f c i) = 1
    have := (h i (mem_range.1 hi)).resolve_right (mem_Ico.not.1 ho)
    --> this : min (kind a i) (kind b (fslot f i)) = 0
    exact (M.res_spec m x y hc (mem_range.1 hi)).2.2.resolve_left (by omega)

lemma pair {a b g f : ℕ} (hf : framed a b g f = 1) (m x y : ℕ) : star (M.str a 0 m x) * M.str b g m y =
    ∑ c ∈ range (many a b f), ((-1) ^ swaps a b f * factor (fsize f) a b f c m x y) • M.itemWord a b g f c m x y := by
  obtain ⟨h1, h2, h3, h4, h5⟩ := of_flag hf
  --> h1 : length a ≤ fsize f;  h2 : ∀ i < length a, fsite a b g f i = site a i
  --> h3 : ∀ l < length b, fplace f l < fsize f ∧ fslot f (fplace f l) = l ∧ fsite a b g f (fplace f l) = act g (site b l)
  --> h4 : ∀ i < fsize f, fsite a b g f i < 256 ∧ ∀ l < i, fsite a b g f l ≠ fsite a b g f i
  --> h5 : ∀ i < fsize f, length b ≤ fslot f i ∨ fplace f (fslot f i) = i
  have hc := fun i hi j (hj : j < i) => M.comm _ (h4 j (hj.trans hi)).1 _ (h4 i hi).1 ((h4 i hi).2 j hj)
  --> hc : ∀ i < fsize f, ∀ j < i, ∀ x < 16, ∀ y < 16, Swap (odd (kindof x) * odd (kindof y)) (M.E (fsite a b g f j) x) (M.E (fsite a b g f i) y)
  have ea : M.str a 0 m x = oprod (fun i => M.E (fsite a b g f i) (op a m x i)) (fsize f) := by
    rw [oprod_pad h1 fun i hi => M.op_one hi]
    --> ⊢ M.str a 0 m x = oprod (fun i => M.E (fsite a b g f i) (op a m x i)) (length a)
    exact oprod_congr fun i hi => by simp only [act_zero, h2 i hi]
  have eb := sign_flip <| oprod_reorder (u := fun i => M.E (fsite a b g f i) (op b m y (fslot f i))) (n := fsize f) (k := length b)
    (fun i => odd (kind b (fslot f i))) (fplace f) (fslot f)
    (fun i hi j hj => by simpa only [M.op_kind] using hc i hi j hj (op b m y (fslot f j)) M.op_lt (op b m y (fslot f i)) M.op_lt)
    (fun l hl => ⟨(h3 l hl).1, (h3 l hl).2.1⟩)
    (fun i hi => (le_or_gt (length b) (fslot f i)).imp M.op_one fun h => ⟨h, (h5 i hi).resolve_left (by omega)⟩)
  --> eb : oprod (fun l => M.E (fsite a b g f (fplace f l)) (op b m y (fslot f (fplace f l)))) (length b) = ((-1) ^ ∑ l ∈ range (length b), odd (kind b (fslot f (fplace f l))) * ∑ i ∈ range l, if fplace f l < fplace f i then odd (kind b (fslot f (fplace f i))) else 0) • oprod (fun i => M.E (fsite a b g f i) (op b m y (fslot f i))) (fsize f)
  have eb' : M.str b g m y = oprod (fun l => M.E (fsite a b g f (fplace f l)) (op b m y (fslot f (fplace f l)))) (length b) :=
    oprod_congr fun l hl => by simp only [(h3 l hl).2]
  rw [ea, eb', eb, mul_smul_comm, oprod_merge (fun l i => odd (kind a l) * (odd (kind a i) + odd (kind b (fslot f i))))]
  --> ⊢ ((-1) ^ ∑ l ∈ range (length b), odd (kind b (fslot f (fplace f l))) * ∑ i ∈ range l, if fplace f l < fplace f i then odd (kind b (fslot f (fplace f i))) else 0) • ((-1) ^ ∑ l ∈ range (fsize f), ∑ i ∈ range l, odd (kind a l) * (odd (kind a i) + odd (kind b (fslot f i)))) • oprod (fun i => star (M.E (fsite a b g f i) (op a m x i)) * M.E (fsite a b g f i) (op b m y (fslot f i))) (fsize f) = …
  · rw [oprod_congr fun i _ => M.mul _ _ M.op_lt _ M.op_lt]
    --> ⊢ … • … • oprod (fun i => ∑ d ∈ range (nres (kindof (op a m x i)) (kindof (op b m y (fslot f i)))), coef (op a m x i) (op b m y (fslot f i)) d • M.E (fsite a b g f i) (res (op a m x i) (op b m y (fslot f i)) d)) (fsize f) = …
    simp only [M.op_kind]
    --> ⊢ … • … • oprod (fun i => ∑ x_1 ∈ range (nres (kind a i) (kind b (fslot f i))), coef (op a m x i) (op b m y (fslot f i)) x_1 • M.E (fsite a b g f i) (res (op a m x i) (op b m y (fslot f i)) x_1)) (fsize f) = …
    rw [oprod_sum, smul_smul, smul_sum]
    refine sum_congr rfl fun c hc => ?_
    --> c : ℕ;  hc : c ∈ range (many a b f)
    --> ⊢ (… * (-1) ^ …) • oprod (fun i => coef (op a m x i) (op b m y (fslot f i)) ((c / ∏ l ∈ range i, nres (kind a l) (kind b (fslot f l))) % nres (kind a i) (kind b (fslot f i))) • M.E (fsite a b g f i) (res (op a m x i) (op b m y (fslot f i)) ((c / ∏ l ∈ range i, nres (kind a l) (kind b (fslot f l))) % nres (kind a i) (kind b (fslot f i))))) (fsize f) = …
    rw [oprod_smul, smul_smul, factor, ← pow_add]
    --> ⊢ ((-1) ^ ((∑ l ∈ range (length b), …) + …) * ∏ i ∈ range (fsize f), …) • oprod (fun i => …) (fsize f) = ((-1) ^ swaps a b f * ∏ i ∈ range (fsize f), coef (op a m x i) (op b m y (fslot f i)) (digit a b f c i)) • M.itemWord a b g f c m x y
    simp only [itemWord, W, digit_eq, radix, swaps, ← mul_sum]
    congr 4
    --> ⊢ … = ∑ l ∈ range (length b), odd (kind b l) * ∑ i ∈ range l, if fplace f l < fplace f i then odd (kind b i) else 0
    refine sum_congr rfl fun l hl => ?_
    --> l : ℕ;  hl : l ∈ range (length b)  ⊢ (odd (kind b (fslot f (fplace f l))) * …) = …
    rw [(h3 l (mem_range.1 hl)).2.1]
    --> ⊢ (odd (kind b l) * …) = …
    congr 1
    --> ⊢ (∑ i ∈ range l, …) = …
    exact sum_congr rfl fun i hi => by rw [(h3 i ((mem_range.1 hi).trans (mem_range.1 hl))).2.1]
  --> ⊢ ∀ l < fsize f, ∀ i < l, Swap (odd (kind a l) * (odd (kind a i) + odd (kind b (fslot f i)))) (star (M.E (fsite a b g f l) (op a m x l))) (star (M.E (fsite a b g f i) (op a m x i)) * M.E (fsite a b g f i) (op b m y (fslot f i)))
  · intro l hl i hi
    --> l : ℕ;  hl : l < fsize f;  i : ℕ;  hi : i < l
    have al := M.hadj (op a m x l) M.op_lt
    --> al : adj (op a m x l) < 16 ∧ (op a m x l = 0 ∨ kindof (op a m x l) ≠ 0) ∧ odd (kindof (adj (op a m x l))) = odd (kindof (op a m x l))
    have ai := M.hadj (op a m x i) M.op_lt
    --> ai : adj (op a m x i) < 16 ∧ (op a m x i = 0 ∨ kindof (op a m x i) ≠ 0) ∧ odd (kindof (adj (op a m x i))) = odd (kindof (op a m x i))
    refine Swap.mod (e := odd (kind a i) * odd (kind a l) + odd (kind b (fslot f i)) * odd (kind a l)) ?_ (by ring_nf)
    --> ⊢ Swap (odd (kind a i) * odd (kind a l) + odd (kind b (fslot f i)) * odd (kind a l)) … …
    simpa only [M.adjoint _ _ M.op_lt, al.2.2, ai.2.2, M.op_kind] using
      (hc l hl i hi _ ai.1 _ al.1).symm.mul (hc l hl i hi (op b m y (fslot f i)) M.op_lt _ al.1).symm

noncomputable def itemVal (s a b g c : ℕ) : ℝ :=
  ∑ m ∈ range (nm s), ∑ x ∈ range (nc a), ∑ y ∈ range (nc b),
    (∑ p ∈ range (mult a), ∑ q ∈ range (mult b), weight s a b g p q * (cg (pat a) m x p * cg (pat b) m y q)) *
      ((-1) ^ swaps a b (frame a b g) * factor (fsize (frame a b g)) a b (frame a b g) c m x y *
        M.ω (M.itemWord a b g (frame a b g) c m x y))

/-- An item's word has the same mean as its standard form, up to a sign. -/
lemma to_standard {a b g f c : ℕ} (hf : framed a b g f = 1) (hc : c < many a b f) (m x y k flip h dx dy : ℕ) (hh : h < 8)
    (σ τ target word rk turn conj : ℕ → ℕ)
    (hrk : ∀ i, rk i = reskind (kind a i) (kind b (fslot f i)) (digit a b f c i))
    (hturn : ∀ l, turn l = if flip = 0 then l else k - 1 - l) (hconj : ∀ z, conj z = if flip = 0 then z else adj z)
    (h0 : ∀ l < k, word l < 16)
    (h1 : ∀ l < k, σ l < fsize f ∧ τ (σ l) = l ∧ act h (fsite a b g f (σ l)) % 16 = target (turn l) % 16 + dx ∧
      act h (fsite a b g f (σ l)) / 16 = target (turn l) / 16 + dy)
    (h2 : ∀ i < fsize f, rk i = 0 ∨ (τ i < k ∧ σ (τ i) = i))
    (h3 : ∀ l < k, res (op a m x (σ l)) (op b m y (fslot f (σ l))) (digit a b f c (σ l)) = conj (word (turn l))) :
    M.ω (M.itemWord a b g f c m x y) =
      (-1) ^ (∑ l ∈ range k, odd (rk (σ l)) * ∑ i ∈ range l, if σ l < σ i then odd (rk (σ i)) else 0) * M.ω (M.W target word k) := by
  obtain ⟨-, -, -, h4, -⟩ := of_flag hf
  --> h4 : ∀ i < fsize f, fsite a b g f i < 256 ∧ ∀ l < i, fsite a b g f l ≠ fsite a b g f i
  have hr := fun i hi => M.res_spec (i := i) m x y hc hi
  --> hr : ∀ i < fsize f, res (op a m x i) (op b m y (fslot f i)) (digit a b f c i) < 16 ∧ kindof (res (op a m x i) (op b m y (fslot f i)) (digit a b f c i)) = reskind (kind a i) (kind b (fslot f i)) (digit a b f c i) ∧ (kind a i ≠ 0 ∧ kind b (fslot f i) ≠ 0 ∨ coef (op a m x i) (op b m y (fslot f i)) (digit a b f c i) = 1)
  simp only [← hrk] at hr
  --> hr : ∀ i < fsize f, … ∧ … = rk i ∧ …
  obtain ⟨φ, p1, p2⟩ := M.rot h hh
  --> φ : 𝒜 →⋆ₐ[ℝ] 𝒜;  p1 : ∀ (A : 𝒜), M.ω (φ A) = M.ω A
  --> p2 : ∀ s < 256, ∀ (x : ℕ), φ (M.E s x) = M.E (act h s) x
  obtain ⟨χ, c1, c2⟩ := M.shift dx dy
  --> χ : 𝒜 →⋆ₐ[ℝ] 𝒜;  c1 : ∀ (A : 𝒜), M.ω (χ A) = M.ω A
  --> c2 : ∀ (s t x : ℕ), t % 16 = s % 16 + dx → t / 16 = s / 16 + dy → χ (M.E s x) = M.E t x
  rw [itemWord, W, oprod_reorder (k := k) (fun i => odd (rk i)) σ τ ?_ (fun l hl => ⟨(h1 l hl).1, (h1 l hl).2.1⟩)
    fun i hi => (h2 i hi).imp_left fun e => M.eq_one (hr i hi).1 ((hr i hi).2.1.trans e), map_smul, smul_eq_mul]
  --> ⊢ … * M.ω (oprod (fun l => M.E (fsite a b g f (σ l)) (res (op a m x (σ l)) (op b m y (fslot f (σ l))) (digit a b f c (σ l)))) k) = ((-1) ^ ∑ l ∈ range k, odd (rk (σ l)) * ∑ i ∈ range l, if σ l < σ i then odd (rk (σ i)) else 0) * M.ω (M.W target word k)
  · congr 1
    --> ⊢ … = M.ω (M.W target word k)
    have e : M.ω (M.W target word k) = M.ω (oprod (fun l => M.E (target (turn l)) (conj (word (turn l)))) k) := by
      by_cases hfl : flip = 0
      --> hfl : flip = 0
      · simp only [hturn, hconj, hfl, if_true, W]
      --> hfl : ¬flip = 0
      · rw [← M.real, W, oprod_star]
        --> ⊢ M.ω (oprod (fun i => star (M.E (target (k - 1 - i)) (word (k - 1 - i)))) k) = …
        simp only [hturn, hconj, hfl, if_false]
        --> ⊢ … = M.ω (oprod (fun l => M.E (target (k - 1 - l)) (adj (word (k - 1 - l)))) k)
        exact congrArg _ (oprod_congr fun l hl => M.adjoint _ _ (h0 _ (by omega)))
    rw [e, ← p1, eq_comm, ← c1, oprod_map, oprod_map]
    --> ⊢ M.ω (oprod (fun i => χ (M.E (target (turn i)) (conj (word (turn i))))) k) = M.ω (oprod (fun i => φ (M.E (fsite a b g f (σ i)) (res (op a m x (σ i)) (op b m y (fslot f (σ i))) (digit a b f c (σ i))))) k)
    refine congrArg _ (oprod_congr fun l hl => ?_)
    --> l : ℕ;  hl : l < k
    --> ⊢ χ (M.E (target (turn l)) (conj (word (turn l)))) = φ (M.E (fsite a b g f (σ l)) (res (op a m x (σ l)) (op b m y (fslot f (σ l))) (digit a b f c (σ l))))
    rw [p2 _ (h4 _ (h1 l hl).1).1, h3 l hl]
    --> ⊢ χ (M.E (target (turn l)) (conj (word (turn l)))) = M.E (act h (fsite a b g f (σ l))) (conj (word (turn l)))
    exact c2 _ _ _ (h1 l hl).2.2.1 (h1 l hl).2.2.2
  --> ⊢ ∀ i < fsize f, ∀ j < i, Swap (odd (rk j) * odd (rk i)) (M.E (fsite a b g f j) (res (op a m x j) (op b m y (fslot f j)) (digit a b f c j))) (M.E (fsite a b g f i) (res (op a m x i) (op b m y (fslot f i)) (digit a b f c i)))
  · intro i hi j hj
    --> i : ℕ;  hi : i < fsize f;  j : ℕ;  hj : j < i
    have hj' := hj.trans hi
    --> hj' : j < fsize f
    rw [← (hr i hi).2.1, ← (hr j hj').2.1]
    --> ⊢ Swap (odd (kindof …) * odd (kindof …)) (M.E (fsite a b g f j) (res (op a m x j) (op b m y (fslot f j)) (digit a b f c j))) (M.E (fsite a b g f i) (res (op a m x i) (op b m y (fslot f i)) (digit a b f c i)))
    exact M.comm _ (h4 j hj').1 _ (h4 i hi).1 ((h4 i hi).2 j hj) _ (hr j hj').1 _ (hr i hi).1

omit M in
lemma cost_nonneg (w : ℕ) : 0 ≤ cost w := by
  rw [cost.eq_def]
  extract_lets
  --> hint✝ el✝ target✝ : ℕ → ℕ;  word✝ : ℕ → ℕ → ℕ;  S✝ A✝ B✝ G✝ F✝ : ℕ → ℕ
  --> slot✝ dig✝ rk✝ place✝ : ℕ → ℕ → ℕ;  flip✝ : ℕ → ℕ;  turn✝ conj✝ tau✝ sigma✝ moved✝ : ℕ → ℕ → ℕ
  --> sign✝ : ℕ → ℝ;  most✝ : ℕ → ℕ;  X✝ : ℕ → ℕ → ℕ → ℝ;  direct✝ stored✝ : ℕ → ℕ → ℕ → ℕ → ℝ
  --> half✝ : ℕ → ℕ → ℕ → ℕ → ℕ → ℝ;  shared✝ : ℕ → ℕ → ℕ;  start✝ extent✝ : ℕ → ℕ
  --> constant✝ amount✝ : ℕ → ℕ → ℕ → ℕ → ℝ;  span✝ stride✝ offset✝ offsets✝ : ℕ → ℕ → ℕ
  --> fromleft✝ fromright✝ : ℕ → ℕ → ℕ → ℕ;  fromword✝ frominner✝ : ℕ → ℕ → ℕ
  --> toword✝ toinner✝ : ℕ → ℕ → ℕ → ℕ → ℕ;  back✝ : ℕ → ℕ → ℕ → ℕ;  gather✝ : ℕ → ℕ → ℕ → ℕ → ℝ
  --> found✝ : ℕ → ℕ → ℕ → ℕ → ℕ → ℕ → ℕ;  placed✝ complete✝ : ℕ → ℕ
  --> ⊢ 0 ≤ if 0 < nt✝ ∧ (∀ e < K✝, ∀ l < k✝, word✝ e l < 16) ∧ ∀ j < J✝, placed✝ j = 1 ∧ complete✝ j = 1 then (∑ e ∈ range K✝, |∑ j ∈ range J✝, ∑ u ∈ range (stride✝ j 5), gather✝ j e u (back✝ j e u)|) / ↑nt✝ else 1000
  exact ite_nonneg (div_nonneg (sum_nonneg fun _ _ => abs_nonneg _) (Nat.cast_nonneg _)) (by norm_num)

lemma group (w : ℕ) (hlt : cost w < 1000)
    (hv : ∀ j < members w, ∀ a b, a = first (itemS w j) + itemA w j → b = partner (itemS w j) (itemA w j) (itemB w j) →
      framed a b (itemG w j) (frame a b (itemG w j)) = 1 ∧ itemC w j < many a b (frame a b (itemG w j))) :
    ∑ j ∈ range (members w), M.itemVal (itemS w j) (first (itemS w j) + itemA w j) (partner (itemS w j) (itemA w j) (itemB w j)) (itemG w j) (itemC w j)
      ≤ cost w * M.ω 1 := by
  obtain ⟨r, hr⟩ : ∃ r, cost w = r := ⟨_, rfl⟩
  rw [hr] at hlt ⊢
  --> hlt : r < 1000  ⊢ … ≤ r * M.ω 1
  revert hr
  --> ⊢ cost w = r → …
  delta cost
  extract_lets -merge -underBinder lead nt J hint el k base K target word S A B G F slot dig rk place flip turn conj tau sigma moved sign
    most X direct stored half shared start extent constant amount span stride offset offsets full origin
    fromleft fromright fromword frominner toword toinner back gather found placed complete
  --> lead nt J : ℕ;  hint el : ℕ → ℕ;  k base K : ℕ;  target : ℕ → ℕ;  word : ℕ → ℕ → ℕ;  S A B G F : ℕ → ℕ
  --> slot dig rk place : ℕ → ℕ → ℕ;  flip : ℕ → ℕ;  turn conj tau sigma moved : ℕ → ℕ → ℕ;  sign : ℕ → ℝ
  --> most : ℕ → ℕ;  X : ℕ → ℕ → ℕ → ℝ;  direct stored : ℕ → ℕ → ℕ → ℕ → ℝ;  half : ℕ → ℕ → ℕ → ℕ → ℕ → ℝ
  --> shared : ℕ → ℕ → ℕ;  start extent : ℕ → ℕ;  constant amount : ℕ → ℕ → ℕ → ℕ → ℝ
  --> span stride offset offsets : ℕ → ℕ → ℕ;  full origin : ℕ;  fromleft fromright : ℕ → ℕ → ℕ → ℕ
  --> fromword frominner : ℕ → ℕ → ℕ;  toword toinner : ℕ → ℕ → ℕ → ℕ → ℕ;  back : ℕ → ℕ → ℕ → ℕ
  --> gather : ℕ → ℕ → ℕ → ℕ → ℝ;  found : ℕ → ℕ → ℕ → ℕ → ℕ → ℕ → ℕ;  placed complete : ℕ → ℕ
  --> ⊢ (if 0 < nt ∧ (∀ e < K, ∀ l < k, word e l < 16) ∧ ∀ j < J, placed j = 1 ∧ complete j = 1 then (∑ e ∈ range K, |∑ j ∈ range J, ∑ u ∈ range (stride j 5), gather j e u (back j e u)|) / ↑nt else 1000) = r → …
  intro hr
  --> hr : (if 0 < nt ∧ (∀ e < K, ∀ l < k, word e l < 16) ∧ ∀ j < J, placed j = 1 ∧ complete j = 1 then (∑ e ∈ range K, |∑ j ∈ range J, ∑ u ∈ range (stride j 5), gather j e u (back j e u)|) / ↑nt else 1000) = r
  rcases ite_eq_iff.1 hr with ⟨⟨hnt, hword, hall⟩, hr'⟩ | ⟨-, hr'⟩
  swap; /-> hr' : 1000 = r -/ linarith
  --> hr' : (∑ e ∈ range K, |∑ j ∈ range J, ∑ u ∈ range (stride j 5), gather j e u (back j e u)|) / ↑nt = r
  --> hnt : 0 < nt;  hword : ∀ e < K, ∀ l < k, word e l < 16;  hall : ∀ j < J, placed j = 1 ∧ complete j = 1
  clear hr
  have each : ∀ j ∈ range J, M.itemVal (S j) (A j) (B j) (G j) (itemC w (j / nt)) =
      ∑ e ∈ range K, ∑ u ∈ range (stride j 5), gather j e u (back j e u) * M.ω (M.W target (word e) k) := by
    intro j hj
    --> j : ℕ;  hj : j ∈ range J
    rw [mem_range] at hj
    --> hj : j < J
    obtain ⟨hf, hc⟩ := hv (j / nt) ((Nat.div_lt_iff_lt_mul hnt).2 hj) (A j) (B j) rfl rfl
    --> hf : framed (A j) (B j) (itemG w (j / nt)) (frame (A j) (B j) (itemG w (j / nt))) = 1
    --> hc : itemC w (j / nt) < many (A j) (B j) (frame (A j) (B j) (itemG w (j / nt)))
    obtain ⟨p1, p2, p4, p5⟩ := of_flag (hall j hj).1
    --> p1 : ∀ l < k, sigma j l < fsize (F j) ∧ tau j (sigma j l) = l ∧ moved j l % 16 = target (turn j l) % 16 + hint j / 16 % 16 ∧ moved j l / 16 = target (turn j l) / 16 + hint j / 256 % 16
    --> p2 : ∀ i < fsize (F j), rk j i = 0 ∨ tau j i < k ∧ sigma j (tau j i) = i
    --> p4 : start j + extent j ≤ fsize (F j)
    --> p5 : ∀ i < fsize (F j), shared j i = 0 ∨ start j ≤ i ∧ i < start j + extent j
    have p3 := of_flag (hall j hj).2
    --> p3 : ∀ m < nm (S j), ∀ x < nc (A j), ∀ y < nc (B j), found j m x y (toword j m x y) (toinner j m x y) = 1 ∨ constant j m x y = 0 ∨ amount j m x y = 0
    obtain ⟨z, hz⟩ : ∃ z, z = ∑ l ∈ range k, odd (rk j (sigma j l)) * ∑ i ∈ range l, if sigma j l < sigma j i then odd (rk j (sigma j i)) else 0 := ⟨_, rfl⟩
    have hs : sign j = (-1) ^ swaps (A j) (B j) (F j) * (-1) ^ z := by
      rw [← pow_add, neg_one_pow_eq_pow_mod_two, hz]
    refine Eq.trans ?_ (sum_gather (nm (S j)) (nc (A j)) (nc (B j)) K (stride j 5) (amount j)
      (fun m x y => (-1) ^ z * M.ω (M.itemWord (A j) (B j) (G j) (F j) (itemC w (j / nt)) m x y))
      (fun e => M.ω (M.W target (word e) k)) (toword j) (toinner j) (back j) ?_)
    --> ⊢ … = ∑ m ∈ range (nm (S j)), ∑ x ∈ range (nc (A j)), ∑ y ∈ range (nc (B j)), amount j m x y * ((-1) ^ z * M.ω (M.itemWord (A j) (B j) (G j) (F j) (itemC w (j / nt)) m x y))
    · refine sum_congr rfl fun m _ => sum_congr rfl fun x _ => sum_congr rfl fun y _ => ?_
      --> m : ℕ;  x✝² : m ∈ range (nm (S j));  x : ℕ;  x✝¹ : x ∈ range (nc (A j));  y : ℕ
      --> x✝ : y ∈ range (nc (B j))
      --> ⊢ (∑ p ∈ range (mult (A j)), ∑ q ∈ range (mult (B j)), weight (S j) (A j) (B j) (G j) p q * (cg (pat (A j)) m x p * cg (pat (B j)) m y q)) * ((-1) ^ swaps (A j) (B j) (frame (A j) (B j) (G j)) * factor (fsize (frame (A j) (B j) (G j))) (A j) (B j) (frame (A j) (B j) (G j)) (itemC w (j / nt)) m x y * M.ω (M.itemWord (A j) (B j) (G j) (frame (A j) (B j) (G j)) (itemC w (j / nt)) m x y)) = …
      change _ = (∑ p ∈ range (mult (A j)), half j m x y p) * _ * _
      --> ⊢ … = (∑ p ∈ range (mult (A j)), half j m x y p) * constant j m x y * …
      rw [sum_mul, sum_mul, sum_mul]
      --> ⊢ ∑ i ∈ range (mult (A j)), (∑ q ∈ range (mult (B j)), weight (S j) (A j) (B j) (G j) i q * (cg (pat (A j)) m x i * cg (pat (B j)) m y q)) * … = ∑ i ∈ range (mult (A j)), half j m x y i * constant j m x y * …
      refine sum_congr rfl fun p hp => ?_
      --> p : ℕ;  hp : p ∈ range (mult (A j))
      --> ⊢ (∑ q ∈ range (mult (B j)), weight (S j) (A j) (B j) (G j) p q * (cg (pat (A j)) m x p * cg (pat (B j)) m y q)) * … = half j m x y p * constant j m x y * …
      rw [show half j m x y p = cg (pat (A j)) m x p * direct j m y p from ite_self _,
        show direct j m y p = _ from if_pos ⟨mem_range.1 hp, mem_range.1 ‹_›, mem_range.1 ‹_›⟩, mul_sum, sum_mul, sum_mul, sum_mul]
      --> ⊢ ∑ i ∈ range (mult (B j)), weight (S j) (A j) (B j) (G j) p i * (cg (pat (A j)) m x p * cg (pat (B j)) m y i) * … = ∑ i ∈ range (mult (B j)), cg (pat (A j)) m x p * (X j p i * cg (pat (B j)) m y i) * constant j m x y * …
      refine sum_congr rfl fun q hq => ?_
      --> q : ℕ;  hq : q ∈ range (mult (B j))
      --> ⊢ weight (S j) (A j) (B j) (G j) p q * (cg (pat (A j)) m x p * cg (pat (B j)) m y q) * … = cg (pat (A j)) m x p * (X j p q * cg (pat (B j)) m y q) * constant j m x y * …
      rw [show X j p q = _ from if_pos ⟨mem_range.1 hp, mem_range.1 hq⟩, hs, show frame (A j) (B j) (G j) = F j from rfl,
        show factor (fsize (F j)) (A j) (B j) (F j) (itemC w (j / nt)) m x y = constant j m x y from M.factor_eq (f := F j) m x y hc p4 p5]
      --> ⊢ … * ((-1) ^ swaps (A j) (B j) (F j) * constant j m x y * …) = cg (pat (A j)) m x p * ((-1) ^ swaps (A j) (B j) (F j) * (-1) ^ z * weight (S j) (A j) (B j) (G j) p q * cg (pat (B j)) m y q) * constant j m x y * ((-1) ^ z * M.ω (M.itemWord (A j) (B j) (G j) (F j) (itemC w (j / nt)) m x y))
      rcases neg_one_pow_eq_or ℝ z with h | h <;> rw [h] <;> ring
    --> ⊢ ∀ m < nm (S j), ∀ x < nc (A j), ∀ y < nc (B j), amount j m x y ≠ 0 → x < 64 ∧ y < 64 ∧ toword j m x y < K ∧ toinner j m x y < stride j 5 ∧ back j (toword j m x y) (toinner j m x y) = 4096 * m + 64 * x + y ∧ (-1) ^ z * M.ω (M.itemWord (A j) (B j) (G j) (F j) (itemC w (j / nt)) m x y) = M.ω (M.W target (word (toword j m x y)) k)
    · intro m hm x hx y hy h0
      --> m : ℕ;  hm : m < nm (S j);  x : ℕ;  hx : x < nc (A j);  y : ℕ;  hy : y < nc (B j)
      --> h0 : amount j m x y ≠ 0
      obtain ⟨f1, f2, f3, f4, f5, f6⟩ := of_flag ((p3 m hm x hx y hy).resolve_right (not_or.2 ⟨right_ne_zero_of_mul h0, h0⟩))
      --> f1 : x < 64;  f2 : y < 64;  f3 : toword j m x y < K;  f4 : toinner j m x y < stride j 5
      --> f5 : back j (toword j m x y) (toinner j m x y) = 4096 * m + 64 * x + y
      --> f6 : (∑ l ∈ range k, if res (op (A j) m x (sigma j l)) (op (B j) m y (slot j (sigma j l))) (dig j (sigma j l)) = conj j (word (toword j m x y) (turn j l)) then 0 else 1) = 0
      refine ⟨f1, f2, f3, f4, f5, ?_⟩
      --> ⊢ (-1) ^ z * M.ω (M.itemWord (A j) (B j) (G j) (F j) (itemC w (j / nt)) m x y) = M.ω (M.W target (word (toword j m x y)) k)
      have := M.to_standard (f := F j) (g := G j) hf hc m x y k (flip j) (hint j % 8) _ _ (Nat.mod_lt _ (by norm_num)) (sigma j) (tau j) target
        (word (toword j m x y)) (rk j) (turn j) (conj j) (fun _ => rfl) (fun _ => rfl) (fun _ => rfl) (hword _ f3) p1 p2 (of_sum f6)
      --> this : M.ω (M.itemWord (A j) (B j) (G j) (F j) (itemC w (j / nt)) m x y) = ((-1) ^ ∑ l ∈ range k, odd (rk j (sigma j l)) * ∑ i ∈ range l, if sigma j l < sigma j i then odd (rk j (sigma j i)) else 0) * M.ω (M.W target (word (toword j m x y)) k)
      rw [this, ← hz, ← mul_assoc, ← mul_pow]; /-> ⊢ (-1 * -1) ^ z * M.ω (M.W target (word (toword j m x y)) k) = M.ω (M.W target (word (toword j m x y)) k) -/ simp
  have hpos : (0 : ℝ) < nt := Nat.cast_pos.2 hnt
  have total := sum_congr rfl each
  --> total : ∑ x ∈ range J, M.itemVal (S x) (A x) (B x) (G x) (itemC w (x / nt)) = ∑ x ∈ range J, ∑ e ∈ range K, ∑ u ∈ range (stride x 5), gather x e u (back x e u) * M.ω (M.W target (word e) k)
  rw [sum_comm, sum_split _ (members w) nt] at total
  --> total : ∑ i ∈ range (members w), ∑ j ∈ range nt, M.itemVal (S (i * nt + j)) (A (i * nt + j)) (B (i * nt + j)) (G (i * nt + j)) (itemC w ((i * nt + j) / nt)) = ∑ y ∈ range K, ∑ x ∈ range J, ∑ u ∈ range (stride x 5), gather x y u (back x y u) * M.ω (M.W target (word y) k)
  rw [← hr', div_mul_eq_mul_div, le_div_iff₀ hpos, sum_mul, sum_mul]
  --> ⊢ ∑ i ∈ range (members w), M.itemVal (itemS w i) (first (itemS w i) + itemA w i) (partner (itemS w i) (itemA w i) (itemB w i)) (itemG w i) (itemC w i) * ↑nt ≤ ∑ i ∈ range K, |∑ j ∈ range J, ∑ u ∈ range (stride j 5), gather j i u (back j i u)| * M.ω 1
  refine le_trans (le_of_eq (Eq.trans (sum_congr rfl fun j _ => ?_) total)) (sum_le_sum fun e he => ?_)
  --> j : ℕ;  x✝ : j ∈ range (members w)
  --> ⊢ M.itemVal (itemS w j) (first (itemS w j) + itemA w j) (partner (itemS w j) (itemA w j) (itemB w j)) (itemG w j) (itemC w j) * ↑nt = ∑ j_1 ∈ range nt, M.itemVal (S (j * nt + j_1)) (A (j * nt + j_1)) (B (j * nt + j_1)) (G (j * nt + j_1)) (itemC w ((j * nt + j_1) / nt))
  · rw [sum_congr rfl fun i hi => show _ = M.itemVal (itemS w j) (first (itemS w j) + itemA w j) (partner (itemS w j) (itemA w j) (itemB w j)) (itemG w j) (itemC w j) by
      have : (j * nt + i) / nt = j := by rw [add_comm, Nat.add_mul_div_right _ _ hnt, Nat.div_eq_of_lt (mem_range.1 hi), zero_add]
      simp only [A, B, S, G, this]]
    --> ⊢ … = ∑ i ∈ range nt, M.itemVal (itemS w j) (first (itemS w j) + itemA w j) (partner (itemS w j) (itemA w j) (itemB w j)) (itemG w j) (itemC w j)
    rw [sum_const, card_range, nsmul_eq_mul, mul_comm]
  --> e : ℕ;  he : e ∈ range K
  --> ⊢ ∑ x ∈ range J, ∑ u ∈ range (stride x 5), gather x e u (back x e u) * M.ω (M.W target (word e) k) ≤ |∑ j ∈ range J, ∑ u ∈ range (stride j 5), gather j e u (back j e u)| * M.ω 1
  · simp only [← sum_mul]
    --> ⊢ (∑ i ∈ range J, ∑ i_1 ∈ range (stride i 5), gather i e i_1 (back i e i_1)) * M.ω (M.W target (word e) k) ≤ …
    refine (le_abs_self _).trans ?_
    --> ⊢ |(∑ i ∈ range J, ∑ i_1 ∈ range (stride i 5), gather i e i_1 (back i e i_1)) * M.ω (M.W target (word e) k)| ≤ |∑ j ∈ range J, ∑ u ∈ range (stride j 5), gather j e u (back j e u)| * M.ω 1
    rw [abs_mul]
    --> ⊢ |∑ i ∈ range J, …| * |M.ω (M.W target (word e) k)| ≤ …
    exact mul_le_mul_of_nonneg_left (M.word_le _ _ _ (hword e (mem_range.1 he))) (abs_nonneg _)

end Model
end Hub


namespace Hub.Model
open Finset Numerics
variable {𝒜 : Type} [Ring 𝒜] [Algebra ℝ 𝒜] [StarRing 𝒜] [StarModule ℝ 𝒜] (M : Model 𝒜)

lemma bilinear {ι κ : Type} (s : Finset ι) (t : Finset κ) (c : ι → ℝ) (d : κ → ℝ) (A : ι → 𝒜) (B : κ → 𝒜) :
    M.ω (star (∑ i ∈ s, c i • A i) * ∑ j ∈ t, d j • B j) = ∑ i ∈ s, ∑ j ∈ t, c i * d j * M.ω (star (A i) * B j) := by
  simp only [star_sum, sum_mul_sum, star_smul, star_trivial, smul_mul_smul_comm, map_sum, map_smul, smul_eq_mul]

/-- A basis operator: the string `a`, moved by `g`, with its spins coupled in the way `p` to the magnetisation `m`. -/
noncomputable def basis (a g m p : ℕ) : 𝒜 := ∑ x ∈ range (nc a), cg (pat a) m x p • M.str a g m x

noncomputable def pairVal (s a b g : ℕ) : ℝ :=
  ∑ m ∈ range (nm s), ∑ p ∈ range (mult a), ∑ q ∈ range (mult b), weight s a b g p q * M.ω (star (M.basis a 0 m p) * M.basis b g m q)

lemma sum_items {s a b g : ℕ} (hf : framed a b g (frame a b g) = 1) :
    ∑ c ∈ range (many a b (frame a b g)), M.itemVal s a b g c = M.pairVal s a b g := by
  unfold itemVal pairVal basis
  simp only [bilinear, M.pair hf, map_sum, map_smul, smul_eq_mul]
  simp only [mul_sum, sum_mul, sum_comm (s := range (many _ _ _)) (t := range (nm _)), sum_comm (s := range (many _ _ _)) (t := range (nc _)),
    sum_comm (s := range (many _ _ _)) (t := range (mult _)), sum_comm (s := range (nc _)) (t := range (mult _)), mul_assoc]

lemma basis_rot {h g : ℕ} (hh : h < 8) (hg : g < 8) (a b m p q : ℕ) :
    M.ω (star (M.basis a h m p) * M.basis b (gmul h g) m q) = M.ω (star (M.basis a 0 m p) * M.basis b g m q) := by
  obtain ⟨φ, p1, p2⟩ := M.rot h hh
  --> φ : 𝒜 →⋆ₐ[ℝ] 𝒜;  p1 : ∀ (A : 𝒜), M.ω (φ A) = M.ω A
  --> p2 : ∀ s < 256, ∀ (x : ℕ), φ (M.E s x) = M.E (act h s) x
  have e : ∀ g < 8, ∀ a p, φ (M.basis a g m p) = M.basis a (gmul h g) m p := fun g hg a p => by
    --> hg✝ : g✝ < 8  ⊢ φ (M.basis a g m p) = M.basis a (gmul h g) m p
    simp only [basis, map_sum, map_smul, str, W, oprod_map, p2 _ (act_lt g hg _ (site_lt _ _)), act_act h hh g hg _ (site_lt _ _)]
  have e0 : gmul h 0 = h := by interval_cases h <;> rfl
  rw [eq_comm, ← p1, map_mul, map_star, e g hg, e 0 (by norm_num), e0]

noncomputable def adapted (r k m a p i : ℕ) : 𝒜 := ∑ h ∈ range 8, rho r h k i • M.basis a h m p

def IsRep : Prop := ∀ r < 5, ∀ h < 8, ∀ g < 8, ∀ i < dim r, ∀ j < dim r, ∑ k ∈ range (dim r), rho r h k i * rho r (gmul h g) k j = rho r g i j

lemma adapted_mul (hρ : IsRep) {r i j : ℕ} (hr : r < 5) (hi : i < dim r) (hj : j < dim r) (a b m p q : ℕ) :
    ∑ k ∈ range (dim r), M.ω (star (M.adapted r k m a p i) * M.adapted r k m b q j) =
      8 * ∑ g ∈ range 8, rho r g i j * M.ω (star (M.basis a 0 m p) * M.basis b g m q) := by
  simp only [adapted, bilinear]
  --> ⊢ ∑ k ∈ range (dim r), ∑ i_1 ∈ range 8, ∑ j_1 ∈ range 8, rho r i_1 k i * rho r j_1 k j * M.ω (star (M.basis a i_1 m p) * M.basis b j_1 m q) = …
  rw [sum_comm, sum_congr rfl fun h hh => show _ = ∑ g ∈ range 8, rho r g i j * M.ω (star (M.basis a 0 m p) * M.basis b g m q) from ?_]
  --> ⊢ ∑ h ∈ range 8, … = 8 * ∑ g ∈ range 8, rho r g i j * M.ω (star (M.basis a 0 m p) * M.basis b g m q)
  · simp
  --> h : ℕ;  hh : h ∈ range 8
  --> ⊢ ∑ x ∈ range (dim r), ∑ j_1 ∈ range 8, rho r h x i * rho r j_1 x j * M.ω (star (M.basis a h m p) * M.basis b j_1 m q) = …
  rw [mem_range] at hh
  --> hh : h < 8
  rw [sum_comm, sum_gmul h hh]
  --> ⊢ ∑ g ∈ range 8, ∑ x ∈ range (dim r), rho r h x i * rho r (gmul h g) x j * M.ω (star (M.basis a h m p) * M.basis b (gmul h g) m q) = …
  refine sum_congr rfl fun g hg => ?_
  --> g : ℕ;  hg : g ∈ range 8
  --> ⊢ ∑ x ∈ range (dim r), rho r h x i * rho r (gmul h g) x j * M.ω (star (M.basis a h m p) * M.basis b (gmul h g) m q) = rho r g i j * M.ω (star (M.basis a 0 m p) * M.basis b g m q)
  rw [mem_range] at hg
  --> hg : g < 8
  rw [← sum_mul, hρ r hr h hh g hg i hi j hj, M.basis_rot hh hg]

lemma psd_nonneg {ι : Type} {n : ℕ} {Y : ℕ → ℕ → ℝ} (h : psd n Y) (hs : ∀ i j, Y i j = Y j i) (T : Finset ι) (f : ι → ℕ)
    (hf : ∀ u ∈ T, f u < n) (O : ι → 𝒜) : 0 ≤ ∑ u ∈ T, ∑ v ∈ T, Y (f u) (f v) * M.ω (star (O u) * O v) := by
  obtain ⟨m, z, hz⟩ := psd_factor h hs
  --> m : ℕ;  z : Fin m → ℕ → ℝ;  hz : ∀ i < n, ∀ j < n, Y i j = ∑ k, z k i * z k j
  refine (sum_nonneg (s := univ) fun k _ => M.pos (∑ u ∈ T, z k (f u) • O u)).trans_eq ?_
  --> ⊢ ∑ i, M.ω (star (∑ u ∈ T, z i (f u) • O u) * ∑ u ∈ T, z i (f u) • O u) = …
  simp only [bilinear]
  --> ⊢ ∑ x, ∑ i ∈ T, ∑ j ∈ T, z x (f i) * z x (f j) * M.ω (star (O i) * O j) = …
  rw [sum_comm]
  --> ⊢ ∑ y ∈ T, ∑ x, ∑ j ∈ T, z x (f y) * z x (f j) * M.ω (star (O y) * O j) = …
  refine sum_congr rfl fun u hu => ?_
  --> u : ι;  hu : u ∈ T
  --> ⊢ ∑ x, ∑ j ∈ T, z x (f u) * z x (f j) * M.ω (star (O u) * O j) = ∑ v ∈ T, Y (f u) (f v) * M.ω (star (O u) * O v)
  rw [sum_comm]
  --> ⊢ ∑ y ∈ T, ∑ x, z x (f u) * z x (f y) * M.ω (star (O u) * O y) = ∑ v ∈ T, Y (f u) (f v) * M.ω (star (O u) * O v)
  exact sum_congr rfl fun v hv => by rw [hz _ (hf u hu) _ (hf v hv), sum_mul]

noncomputable def block (s r m k a b : ℕ) : ℝ :=
  ∑ u ∈ range (mult a) ×ˢ range (dim r), ∑ v ∈ range (mult b) ×ˢ range (dim r),
    gram s r ((row a + u.1) * dim r + u.2) ((row b + v.1) * dim r + v.2) * M.ω (star (M.adapted r k m a u.1 u.2) * M.adapted r k m b v.1 v.2)

lemma block_symm (s r m k a b : ℕ) : M.block s r m k a b = M.block s r m k b a := by
  rw [block, sum_comm]
  --> ⊢ ∑ y ∈ range (mult b) ×ˢ range (dim r), ∑ x ∈ range (mult a) ×ˢ range (dim r), gram s r ((row a + x.1) * dim r + x.2) ((row b + y.1) * dim r + y.2) * M.ω (star (M.adapted r k m a x.1 x.2) * M.adapted r k m b y.1 y.2) = M.block s r m k b a
  exact sum_congr rfl fun _ _ => sum_congr rfl fun _ _ => by rw [gram_symm, ← M.real, star_mul, star_star]

lemma sum_block (hρ : IsRep) (s m a b : ℕ) : ∑ r ∈ range 5, ∑ k ∈ range (dim r), M.block s r m k a b =
    8 * ∑ g ∈ range 8, ∑ p ∈ range (mult a), ∑ q ∈ range (mult b), square s a b g p q * M.ω (star (M.basis a 0 m p) * M.basis b g m q) := by
  have e : ∀ r ∈ range 5, ∑ k ∈ range (dim r), M.block s r m k a b =
      ∑ u ∈ range (mult a) ×ˢ range (dim r), ∑ v ∈ range (mult b) ×ˢ range (dim r),
      gram s r ((row a + u.1) * dim r + u.2) ((row b + v.1) * dim r + v.2) *
        (8 * ∑ g ∈ range 8, rho r g u.2 v.2 * M.ω (star (M.basis a 0 m u.1) * M.basis b g m v.1)) := fun r hr => by
    --> r : ℕ;  hr : r ∈ range 5
    --> ⊢ … = ∑ u ∈ range (mult a) ×ˢ range (dim r), ∑ v ∈ range (mult b) ×ˢ range (dim r), gram s r ((row a + u.1) * dim r + u.2) ((row b + v.1) * dim r + v.2) * (8 * ∑ g ∈ range 8, rho r g u.2 v.2 * M.ω (star (M.basis a 0 m u.1) * M.basis b g m v.1))
    unfold block
    --> ⊢ ∑ k ∈ range (dim r), ∑ u ∈ range (mult a) ×ˢ range (dim r), ∑ v ∈ range (mult b) ×ˢ range (dim r), … * M.ω (star (M.adapted r k m a u.1 u.2) * M.adapted r k m b v.1 v.2) = ∑ u ∈ range (mult a) ×ˢ range (dim r), ∑ v ∈ range (mult b) ×ˢ range (dim r), gram s r ((row a + u.1) * dim r + u.2) ((row b + v.1) * dim r + v.2) * …
    rw [sum_comm]
    --> ⊢ ∑ y ∈ range (mult a) ×ˢ range (dim r), ∑ x ∈ range (dim r), ∑ v ∈ range (mult b) ×ˢ range (dim r), gram s r ((row a + y.1) * dim r + y.2) ((row b + v.1) * dim r + v.2) * M.ω (star (M.adapted r x m a y.1 y.2) * M.adapted r x m b v.1 v.2) = …
    refine sum_congr rfl fun u hu => ?_
    --> u : ℕ × ℕ;  hu : u ∈ range (mult a) ×ˢ range (dim r)
    --> ⊢ ∑ x ∈ range (dim r), ∑ v ∈ range (mult b) ×ˢ range (dim r), … * M.ω (star (M.adapted r x m a u.1 u.2) * M.adapted r x m b v.1 v.2) = ∑ v ∈ range (mult b) ×ˢ range (dim r), gram s r ((row a + u.1) * dim r + u.2) ((row b + v.1) * dim r + v.2) * …
    rw [sum_comm]
    --> ⊢ ∑ y ∈ range (mult b) ×ˢ range (dim r), ∑ x ∈ range (dim r), gram s r ((row a + u.1) * dim r + u.2) ((row b + y.1) * dim r + y.2) * M.ω (star (M.adapted r x m a u.1 u.2) * M.adapted r x m b y.1 y.2) = …
    refine sum_congr rfl fun v hv => ?_
    --> v : ℕ × ℕ;  hv : v ∈ range (mult b) ×ˢ range (dim r)
    --> ⊢ ∑ x ∈ range (dim r), … * M.ω (star (M.adapted r x m a u.1 u.2) * M.adapted r x m b v.1 v.2) = gram s r ((row a + u.1) * dim r + u.2) ((row b + v.1) * dim r + v.2) * …
    rw [← mul_sum, M.adapted_mul hρ (mem_range.1 hr) (mem_range.1 (mem_product.1 hu).2) (mem_range.1 (mem_product.1 hv).2)]
  rw [sum_congr rfl e]
  --> ⊢ ∑ x ∈ range 5, ∑ u ∈ range (mult a) ×ˢ range (dim x), ∑ v ∈ range (mult b) ×ˢ range (dim x), gram s x ((row a + u.1) * dim x + u.2) ((row b + v.1) * dim x + v.2) * (8 * ∑ g ∈ range 8, rho x g u.2 v.2 * M.ω (star (M.basis a 0 m u.1) * M.basis b g m v.1)) = …
  simp only [sum_product, square, sum_mul, mul_sum, sum_comm (s := range 8) (t := range (mult _)), sum_comm (s := range 8) (t := range 5),
    sum_comm (s := range 8) (t := range (dim _)), sum_comm (s := range (dim _)) (t := range (mult _)), sum_comm (s := range 5) (t := range (mult _))]
  iterate 6 refine sum_congr rfl fun _ _ => ?_
  --> x✝¹⁰ : x✝¹¹ ∈ range (mult a);  x✝⁸ : x✝⁹ ∈ range (mult b);  x✝⁶ : x✝⁷ ∈ range 5
  --> x✝⁴ : x✝⁵ ∈ range (dim x✝⁷);  x✝² : x✝³ ∈ range (dim x✝⁷);  x✝ : x✝¹ ∈ range 8
  --> ⊢ gram s x✝⁷ ((row a + x✝¹¹) * dim x✝⁷ + x✝⁵) ((row b + x✝⁹) * dim x✝⁷ + x✝³) * (8 * (rho x✝⁷ x✝¹ x✝⁵ x✝³ * M.ω (star (M.basis a 0 m x✝¹¹) * M.basis b x✝¹ m x✝⁹))) = 8 * (rho x✝⁷ x✝¹ x✝⁵ x✝³ * gram s x✝⁷ ((row a + x✝¹¹) * dim x✝⁷ + x✝⁵) ((row b + x✝⁹) * dim x✝⁷ + x✝³) * M.ω (star (M.basis a 0 m x✝¹¹) * M.basis b x✝¹ m x✝⁹))
  ring

lemma sector_nonneg (hρ : IsRep) {s : ℕ} (hs : s ≠ 0) (hs1 : s ≠ 1) (hpsd : ∀ r < 5, psd (rows s * dim r) fun i j => gram s r i j)
    (hrow : ∀ a < count s, row (first s + a) + mult (first s + a) ≤ rows s) :
    0 ≤ ∑ a ∈ range (count s), ∑ b ∈ range (a + 1), ∑ g ∈ range 8, M.pairVal s (first s + a) (first s + b) g := by
  have e : ∀ a b, ∑ g ∈ range 8, M.pairVal s (first s + a) (first s + b) g = (if a = b then 1 else 2) *
      ((∑ t ∈ range (nm s) ×ˢ (range 5).sigma fun r => range (dim r), M.block s t.2.1 t.1 t.2.2 (first s + a) (first s + b)) / 8) := by
    intro a b
    --> a b : ℕ
    simp only [sum_product, sum_sigma, M.sum_block hρ, pairVal, weight, hs, hs1, if_false, Nat.add_left_cancel_iff, mul_assoc, ← mul_sum]
    rw [sum_comm]; ring
  simp only [e]
  --> ⊢ 0 ≤ ∑ x ∈ range (count s), ∑ x_1 ∈ range (x + 1), (if x = x_1 then 1 else 2) * ((∑ t ∈ range (nm s) ×ˢ (range 5).sigma fun r => range (dim r), M.block s t.2.fst t.1 t.2.snd (first s + x) (first s + x_1)) / 8)
  rw [sum_triangle _ fun a b => by simp only [M.block_symm _ _ _ _ (first s + a) (first s + b)]]
  --> ⊢ 0 ≤ ∑ a ∈ range (count s), ∑ b ∈ range (count s), (∑ t ∈ …, M.block s t.2.fst t.1 t.2.snd (first s + a) (first s + b)) / 8
  simp only [← sum_div, sum_comm (s := range (count s)) (t := _ ×ˢ _)]
  --> ⊢ 0 ≤ (∑ y ∈ …, ∑ x ∈ range (count s), ∑ x_1 ∈ range (count s), M.block s y.2.fst y.1 y.2.snd (first s + x) (first s + x_1)) / 8
  refine div_nonneg (sum_nonneg ?_) (by norm_num)
  --> ⊢ ∀ i ∈ …, 0 ≤ ∑ x ∈ range (count s), ∑ x_1 ∈ range (count s), M.block s i.2.fst i.1 i.2.snd (first s + x) (first s + x_1)
  rintro ⟨m, r, k⟩ ht
  --> m r k : ℕ;  ht : (m, ⟨r, k⟩) ∈ range (nm s) ×ˢ (range 5).sigma fun r => range (dim r)
  --> ⊢ 0 ≤ ∑ x ∈ range (count s), ∑ x_1 ∈ range (count s), M.block s (m, ⟨r, k⟩).2.fst (m, ⟨r, k⟩).1 (m, ⟨r, k⟩).2.snd (first s + x) (first s + x_1)
  have := M.psd_nonneg (hpsd r (by simp at ht; omega)) (gram_symm s r) ((range (count s)).sigma fun a => range (mult (first s + a)) ×ˢ range (dim r))
    (fun u => (row (first s + u.1) + u.2.1) * dim r + u.2.2) (fun u hu => by
      --> u : (_ : ℕ) × ℕ × ℕ
      --> hu : u ∈ (range (count s)).sigma fun a => range (mult (first s + a)) ×ˢ range (dim r)
      --> ⊢ (row (first s + u.fst) + u.snd.1) * dim r + u.snd.2 < rows s * dim r
      simp only [mem_sigma, mem_product, mem_range] at hu
      --> hu : u.fst < count s ∧ u.snd.1 < mult (first s + u.fst) ∧ u.snd.2 < dim r
      have := hrow _ hu.1
      --> this : row (first s + u.fst) + mult (first s + u.fst) ≤ rows s
      nlinarith [hu.2.1, hu.2.2]) fun u => M.adapted r k m (first s + u.1) u.2.1 u.2.2
  --> this : 0 ≤ ∑ u ∈ (range (count s)).sigma fun a => range (mult (first s + a)) ×ˢ range (dim r), ∑ v ∈ (range (count s)).sigma fun a => range (mult (first s + a)) ×ˢ range (dim r), gram s r ((row (first s + u.fst) + u.snd.1) * dim r + u.snd.2) ((row (first s + v.fst) + v.snd.1) * dim r + v.snd.2) * M.ω (star (M.adapted r k m (first s + u.fst) u.snd.1 u.snd.2) * M.adapted r k m (first s + v.fst) v.snd.1 v.snd.2)
  simp only [sum_sigma] at this
  --> this : 0 ≤ ∑ x ∈ range (count s), ∑ x_1 ∈ range (mult (first s + x)) ×ˢ range (dim r), ∑ x_2 ∈ range (count s), ∑ x_3 ∈ range (mult (first s + x_2)) ×ˢ range (dim r), gram s r ((row (first s + x) + x_1.1) * dim r + x_1.2) ((row (first s + x_2) + x_3.1) * dim r + x_3.2) * M.ω (star (M.adapted r k m (first s + x) x_1.1 x_1.2) * M.adapted r k m (first s + x_2) x_3.1 x_3.2)
  exact this.trans_eq (sum_congr rfl fun a _ => sum_comm)

/-- The Hamiltonian's terms at one site, less `mu` times the excess of electrons, less `level`. -/
noncomputable def local_energy : ℝ :=
  (mu * density - level) * M.ω 1 + coupling * M.ω (star (M.E 0 6) * M.E 0 6)
  - mu * (M.ω (star (M.E 0 8) * M.E 0 8) + M.ω (star (M.E 0 9) * M.E 0 9))
  - 4 * (M.ω (star (M.E 1 8) * M.E 0 8) + M.ω (star (M.E 1 9) * M.E 0 9))
  - 4 * diagonal * (M.ω (star (M.E 17 8) * M.E 0 8) + M.ω (star (M.E 17 9) * M.E 0 9))

/-- Moves an electron from `t` to `s`. -/
def link (s t : ℕ) : 𝒜 := star (M.E s 8) * M.E t 8 + star (M.E s 9) * M.E t 9

def Inside (s : ℕ) : Prop := 0 < s % 16 ∧ s % 16 < 15 ∧ 16 ≤ s ∧ s < 240

/-- The equations of motion, with only the terms of the Hamiltonian that touch the word. -/
def Stationary : Prop := (∀ s, star (M.E s 6) * M.E s 6 = ∑ x ∈ range 3, double x • M.E s x) ∧
  ∀ (s x : ℕ → ℕ) (k : ℕ), (∀ l < k, x l < 16 ∧ Inside (s l) ∧ ∀ i < l, s i ≠ s l) →
    M.ω ((star (M.W s x k) - M.W s x k) * ∑ l ∈ range k, (coupling • (star (M.E (s l) 6) * M.E (s l) 6) -
      ∑ j ∈ range 8, (if j < 4 then 1 else diagonal) • (if ∀ i < k, s i ≠ neighbour (s l) j then 1 else 1 / 2 : ℝ) •
        (M.link (neighbour (s l) j) (s l) + M.link (s l) (neighbour (s l) j)))) = 0

noncomputable def term (s d : ℕ) : 𝒜 :=
  if d < 2 then M.E s (d + 1) else if d % 2 = 0 then M.link (neighbour s (d / 2 - 1)) s else M.link s (neighbour s (d / 2 - 1))

lemma basis_term {b s d : ℕ} (h : isterm b s d = 1) : mult b = 1 ∧ M.basis b 0 0 0 = M.term s d := by
  obtain ⟨h1, h2, h3, h4, h5, h6⟩ := of_flag h
  --> h1 : mult b = 1;  h2 : length b = if d < 2 then 1 else 2;  h3 : nc b = if d < 2 then 1 else 2
  --> h4 : ∀ x < nc b, cg (pat b) 0 x 0 = 1
  --> h5 : ∀ l < length b, site b l = if d < 2 ∨ l ≠ d % 2 then s else neighbour s (d / 2 - 1)
  --> h6 : ∀ x < nc b, ∀ l < length b, op b 0 x l = if d < 2 then d + 1 else if l = 0 then adj (8 + x) else 8 + x
  refine ⟨h1, ?_⟩
  --> ⊢ M.basis b 0 0 0 = M.term s d
  by_cases hd : d < 2 <;> simp only [hd, if_true, if_false] at h2 h3 <;> simp only [h2, h3] at h4 h5 h6
  --> hd : d < 2;  h2 : length b = 1;  h3 : nc b = 1;  h4 : ∀ x < 1, cg (pat b) 0 x 0 = 1
  --> h5 : ∀ l < 1, site b l = if d < 2 ∨ l ≠ d % 2 then s else neighbour s (d / 2 - 1)
  --> h6 : ∀ x < 1, ∀ l < 1, op b 0 x l = if d < 2 then d + 1 else if l = 0 then adj (8 + x) else 8 + x
  · simp [basis, str, W, term, hd, h2, h3, oprod, act_zero, h4, h5, h6]
  --> hd : ¬d < 2;  h2 : length b = 2;  h3 : nc b = 2;  h4 : ∀ x < 2, cg (pat b) 0 x 0 = 1
  --> h5 : ∀ l < 2, site b l = if d < 2 ∨ l ≠ d % 2 then s else neighbour s (d / 2 - 1)
  --> h6 : ∀ x < 2, ∀ l < 2, op b 0 x l = if d < 2 then d + 1 else if l = 0 then adj (8 + x) else 8 + x
  · rcases Nat.mod_two_eq_zero_or_one d with e | e <;>
      simp [basis, str, W, term, link, hd, h2, h3, oprod, act_zero, h4, h5, h6, e, sum_range_succ, M.adjoint]

lemma strength_eq (a s d : ℕ) : strength a s d = if d < 2 then coupling * double (d + 1) else
    -(if d < 10 then 1 else diagonal) * (if ∀ i < length a, site a i ≠ neighbour s (d / 2 - 1) then 1 else 1 / 2) := by
  simp only [strength, sum_eq_zero_iff, mem_range, ite_eq_right_iff, one_ne_zero, imp_false]

noncomputable def near (a : ℕ) : 𝒜 := ∑ l ∈ range (length a), ∑ d ∈ range 18, strength a (site a l) d • M.term (site a l) d

lemma near_eq (hS : M.Stationary) {a : ℕ} (h : ∀ l < length a, Inside (site a l) ∧ ∀ i < l, site a i ≠ site a l) (x : ℕ) :
    M.ω (star (M.str a 0 0 x) * M.near a) = M.ω (M.str a 0 0 x * M.near a) := by
  rw [← sub_eq_zero, ← map_sub, ← sub_mul, ← hS.2 (site a) (op a 0 x) (length a) fun l hl => ⟨M.op_lt, h l hl⟩]
  simp only [str, act_zero]
  have h0 : M.ω (star (M.W (site a) (op a 0 x) (length a)) - M.W (site a) (op a 0 x) (length a)) = 0 := by rw [map_sub, M.real, sub_self]
  generalize star (M.W (site a) (op a 0 x) (length a)) - M.W (site a) (op a 0 x) (length a) = V at h0 ⊢
  --> V : 𝒜;  h0 : M.ω V = 0
  --> ⊢ M.ω (V * M.near a) = M.ω (V * ∑ l ∈ range (length a), (coupling • (star (M.E (site a l) 6) * M.E (site a l) 6) - ∑ j ∈ range 8, (if j < 4 then 1 else diagonal) • (if ∀ i < length a, site a i ≠ neighbour (site a l) j then 1 else 1 / 2) • (M.link (neighbour (site a l) j) (site a l) + M.link (site a l) (neighbour (site a l) j))))
  rw [near, mul_sum, mul_sum, map_sum, map_sum]
  --> ⊢ ∑ x ∈ range (length a), M.ω (V * ∑ d ∈ range 18, strength a (site a x) d • M.term (site a x) d) = ∑ x ∈ range (length a), M.ω (V * (coupling • (star (M.E (site a x) 6) * M.E (site a x) 6) - ∑ j ∈ range 8, (if j < 4 then 1 else diagonal) • (if ∀ i < length a, site a i ≠ neighbour (site a x) j then 1 else 1 / 2) • (M.link (neighbour (site a x) j) (site a x) + M.link (site a x) (neighbour (site a x) j))))
  refine sum_congr rfl fun l _ => ?_
  --> l : ℕ;  x✝ : l ∈ range (length a)
  --> ⊢ M.ω (V * ∑ d ∈ range 18, strength a (site a l) d • M.term (site a l) d) = M.ω (V * (coupling • (star (M.E (site a l) 6) * M.E (site a l) 6) - ∑ j ∈ range 8, (if j < 4 then 1 else diagonal) • (if ∀ i < length a, site a i ≠ neighbour (site a l) j then 1 else 1 / 2) • (M.link (neighbour (site a l) j) (site a l) + M.link (site a l) (neighbour (site a l) j))))
  obtain ⟨θ, hθ⟩ : ∃ θ : ℕ → ℝ, ∀ j, (if ∀ i < length a, site a i ≠ neighbour (site a l) j then 1 else 1 / 2) = θ j := ⟨_, fun _ => rfl⟩
  simp only [strength_eq, hθ, hS.1]
  --> ⊢ M.ω (V * ∑ x ∈ range 18, (if x < 2 then coupling * double (x + 1) else (-if x < 10 then 1 else diagonal) * θ (x / 2 - 1)) • M.term (site a l) x) = M.ω (V * (coupling • ∑ x ∈ range 3, double x • M.E (site a l) x - ∑ x ∈ range 8, (if x < 4 then 1 else diagonal) • θ x • (M.link (neighbour (site a l) x) (site a l) + M.link (site a l) (neighbour (site a l) x))))
  simp [sum_range_succ, term, mul_add, mul_sub, M.one, h0]
  ring

lemma of_isadjoint {a b : ℕ} (h : isadjoint a b = 1) {x : ℕ} (hx : x < nc a) : M.near b = M.near a ∧ M.str b 0 0 x = star (M.str a 0 0 x) := by
  obtain ⟨h1, -, -, -, h5⟩ := of_flag h
  --> h1 : length b = length a
  --> h5 : ∀ x < nc a, ∀ l < length a, site b l = site a (length a - 1 - l) ∧ op b 0 x l = adj (op a 0 x (length a - 1 - l))
  replace h5 := h5 x hx
  --> h5 : ∀ l < length a, site b l = site a (length a - 1 - l) ∧ op b 0 x l = adj (op a 0 x (length a - 1 - l))
  constructor
  --> ⊢ M.near b = M.near a
  · have e : ∀ t, (∀ i < length a, site b i ≠ t) ↔ ∀ i < length a, site a i ≠ t := fun t =>
      ⟨fun h i hi => by have := h (length a - 1 - i) (by omega)
                        --> t : ℕ;  h : ∀ i < length a, site b i ≠ t;  i : ℕ;  hi : i < length a
                        --> this : site b (length a - 1 - i) ≠ t  ⊢ site a i ≠ t
                        rwa [(h5 _ (by omega)).1, show length a - 1 - (length a - 1 - i) = i by omega] at this,
       fun h i hi => by rw [(h5 i hi).1]; /-> t : ℕ;  h : ∀ i < length a, site a i ≠ t;  i : ℕ;  hi : i < length a  ⊢ site a (length a - 1 - i) ≠ t -/ exact h _ (by omega)⟩
    simp only [near, strength_eq, h1, e]
    conv_rhs => rw [← sum_range_reflect]
    exact sum_congr rfl fun l hl => by rw [(h5 l (mem_range.1 hl)).1]
  --> ⊢ M.str b 0 0 x = star (M.str a 0 0 x)
  · rw [str, str, W, W, oprod_star, h1]
    --> ⊢ oprod (fun i => M.E (act 0 (site b i)) (op b 0 x i)) (length a) = oprod (fun i => star (M.E (act 0 (site a (length a - 1 - i))) (op a 0 x (length a - 1 - i)))) (length a)
    exact oprod_congr fun l hl => by simp only [h5 l hl, M.adjoint _ _ M.op_lt]

lemma motion_zero (hF : Facts) (hS : M.Stationary) :
    ∑ a ∈ range (count 1), ∑ b ∈ range (partners 1 a), ∑ g ∈ range (turns 1), M.pairVal 1 (first 1 + a) (partner 1 a b) g = 0 := by
  obtain ⟨-, -, -, -, -, -, -, -, -, -, -, ⟨n1, n2, n3⟩, -, hs, ha, -⟩ := hF
  --> n1 : nm 1 = 1;  n2 : count 1 % 2 = 0;  n3 : terms = 18 ∨ terms = 10 ∧ diagonal = 0
  --> hs : ∀ a < count 1, ∀ l < length (first 1 + a), 0 < site (first 1 + a) l % 16 ∧ site (first 1 + a) l % 16 < 15 ∧ 16 ≤ site (first 1 + a) l ∧ site (first 1 + a) l < 240 ∧ (∀ i < l, site (first 1 + a) i ≠ site (first 1 + a) l) ∧ ∀ d < 18, isterm (8 + 18 * site (first 1 + a) l + d) (site (first 1 + a) l) d = 1
  --> ha : ∀ e < count 1 / 2, isadjoint (first 1 + e * 2) (first 1 + (e * 2 + 1)) = 1
  have each : ∀ a < count 1, ∑ b ∈ range (partners 1 a), ∑ g ∈ range (turns 1), M.pairVal 1 (first 1 + a) (partner 1 a b) g =
      ∑ p ∈ range (mult (first 1 + a)), (-1) ^ (a % 2) * multiplier (estart (a / 2) + p) * M.ω (star (M.basis (first 1 + a) 0 0 p) * M.near (first 1 + a)) := by
    intro a ha
    --> a : ℕ;  ha : a < count 1
    simp only [near, mul_sum, map_sum]
    --> ⊢ … = ∑ x ∈ range (mult (first 1 + a)), ∑ x_1 ∈ range (length (first 1 + a)), ∑ i ∈ range 18, (-1) ^ (a % 2) * multiplier (estart (a / 2) + x) * M.ω (star (M.basis (first 1 + a) 0 0 x) * strength (first 1 + a) (site (first 1 + a) x_1) i • M.term (site (first 1 + a) x_1) i)
    rw [partners, if_pos rfl, sum_split, eq_comm, sum_comm]
    --> ⊢ ∑ y ∈ range (length (first 1 + a)), ∑ x ∈ range (mult (first 1 + a)), ∑ i ∈ range 18, … * M.ω (star (M.basis (first 1 + a) 0 0 x) * strength (first 1 + a) (site (first 1 + a) y) i • M.term (site (first 1 + a) y) i) = ∑ i ∈ range (length (first 1 + a)), ∑ j ∈ range terms, ∑ g ∈ range (turns 1), M.pairVal 1 (first 1 + a) (partner 1 a (i * terms + j)) g
    refine sum_congr rfl fun l hl => ?_
    --> l : ℕ;  hl : l ∈ range (length (first 1 + a))
    --> ⊢ ∑ x ∈ range (mult (first 1 + a)), ∑ i ∈ range 18, … * M.ω (star (M.basis (first 1 + a) 0 0 x) * strength (first 1 + a) (site (first 1 + a) l) i • M.term (site (first 1 + a) l) i) = ∑ j ∈ range terms, ∑ g ∈ range (turns 1), M.pairVal 1 (first 1 + a) (partner 1 a (l * terms + j)) g
    rw [sum_comm, ← sum_subset (range_subset_range.2 (show terms ≤ 18 by omega))]
    --> ⊢ ∑ x ∈ range terms, ∑ x_1 ∈ range (mult (first 1 + a)), (-1) ^ (a % 2) * multiplier (estart (a / 2) + x_1) * M.ω (star (M.basis (first 1 + a) 0 0 x_1) * strength (first 1 + a) (site (first 1 + a) l) x • M.term (site (first 1 + a) l) x) = …
    · refine sum_congr rfl fun d hd => ?_
      --> d : ℕ;  hd : d ∈ range terms
      --> ⊢ ∑ x ∈ range (mult (first 1 + a)), (-1) ^ (a % 2) * multiplier (estart (a / 2) + x) * M.ω (star (M.basis (first 1 + a) 0 0 x) * strength (first 1 + a) (site (first 1 + a) l) d • M.term (site (first 1 + a) l) d) = ∑ g ∈ range (turns 1), M.pairVal 1 (first 1 + a) (partner 1 a (l * terms + d)) g
      rw [mem_range] at hd hl
      --> hl : l < length (first 1 + a);  hd : d < terms
      have d18 : d < 18 := by omega
      have e1 : (l * terms + d) / terms = l := by rw [add_comm, Nat.add_mul_div_right _ _ (by omega), Nat.div_eq_of_lt hd, zero_add]
      have e2 : (l * terms + d) % terms = d := by rw [Nat.mul_add_mod', Nat.mod_eq_of_lt hd]
      have e3 : ∀ s, (8 + 18 * s + d - 8) / 18 = s ∧ (8 + 18 * s + d - 8) % 18 = d := fun s => by omega
      simp only [show turns 1 = 1 from rfl, sum_range_one, partner, if_true, e1, e2, pairVal, n1, M.basis_term ((hs a ha l hl).2.2.2.2.2 d d18),
        weight, one_ne_zero, if_false, Nat.add_sub_cancel_left, e3, mul_smul_comm, map_smul, smul_eq_mul, mul_assoc]
    --> ⊢ ∀ x ∈ range 18, x ∉ range terms → ∑ x_1 ∈ range (mult (first 1 + a)), (-1) ^ (a % 2) * multiplier (estart (a / 2) + x_1) * M.ω (star (M.basis (first 1 + a) 0 0 x_1) * strength (first 1 + a) (site (first 1 + a) l) x • M.term (site (first 1 + a) l) x) = 0
    · intro d hd hn
      --> d : ℕ;  hd : d ∈ range 18;  hn : d ∉ range terms
      --> ⊢ ∑ x ∈ range (mult (first 1 + a)), (-1) ^ (a % 2) * multiplier (estart (a / 2) + x) * M.ω (star (M.basis (first 1 + a) 0 0 x) * strength (first 1 + a) (site (first 1 + a) l) d • M.term (site (first 1 + a) l) d) = 0
      rw [mem_range] at hd hn
      --> hd : d < 18;  hn : ¬d < terms
      obtain ⟨t1, t2⟩ := n3.resolve_left (by omega)
      --> t1 : terms = 10;  t2 : diagonal = 0
      rw [strength, if_neg (by omega), if_neg (by omega), t2]; /-> ⊢ ∑ x ∈ range (mult (first 1 + a)), … * M.ω (star (M.basis (first 1 + a) 0 0 x) * (-0 * if (∑ l_1 ∈ range (length (first 1 + a)), if site (first 1 + a) l_1 = neighbour (site (first 1 + a) l) (d / 2 - 1) then 1 else 0) = 0 then 1 else 1 / 2) • M.term (site (first 1 + a) l) d) = 0 -/ simp
  rw [show count 1 = count 1 / 2 * 2 by omega, sum_split]
  --> ⊢ ∑ i ∈ range (count 1 / 2), ∑ j ∈ range 2, ∑ b ∈ range (partners 1 (i * 2 + j)), ∑ g ∈ range (turns 1), M.pairVal 1 (first 1 + (i * 2 + j)) (partner 1 (i * 2 + j) b) g = 0
  refine sum_eq_zero fun e he => ?_
  --> e : ℕ;  he : e ∈ range (count 1 / 2)
  --> ⊢ ∑ j ∈ range 2, ∑ b ∈ range (partners 1 (e * 2 + j)), ∑ g ∈ range (turns 1), M.pairVal 1 (first 1 + (e * 2 + j)) (partner 1 (e * 2 + j) b) g = 0
  rw [mem_range] at he
  --> he : e < count 1 / 2
  obtain ⟨-, a2, a3, a4, -⟩ := of_flag (ha e he)
  --> a2 : nc (first 1 + (e * 2 + 1)) = nc (first 1 + e * 2)
  --> a3 : mult (first 1 + (e * 2 + 1)) = mult (first 1 + e * 2)
  --> a4 : ∀ x < nc (first 1 + e * 2), ∀ p < mult (first 1 + e * 2), cg (pat (first 1 + (e * 2 + 1))) 0 x p = cg (pat (first 1 + e * 2)) 0 x p
  rw [sum_range_succ, sum_range_one, add_zero, each _ (by omega), each _ (by omega), a3, ← sum_add_distrib]
  --> ⊢ ∑ x ∈ range (mult (first 1 + e * 2)), ((-1) ^ (e * 2 % 2) * multiplier (estart (e * 2 / 2) + x) * M.ω (star (M.basis (first 1 + e * 2) 0 0 x) * M.near (first 1 + e * 2)) + (-1) ^ ((e * 2 + 1) % 2) * multiplier (estart ((e * 2 + 1) / 2) + x) * M.ω (star (M.basis (first 1 + (e * 2 + 1)) 0 0 x) * M.near (first 1 + (e * 2 + 1)))) = 0
  refine sum_eq_zero fun p hp => ?_
  --> p : ℕ;  hp : p ∈ range (mult (first 1 + e * 2))
  --> ⊢ (-1) ^ (e * 2 % 2) * multiplier (estart (e * 2 / 2) + p) * M.ω (star (M.basis (first 1 + e * 2) 0 0 p) * M.near (first 1 + e * 2)) + (-1) ^ ((e * 2 + 1) % 2) * multiplier (estart ((e * 2 + 1) / 2) + p) * M.ω (star (M.basis (first 1 + (e * 2 + 1)) 0 0 p) * M.near (first 1 + (e * 2 + 1))) = 0
  have : M.ω (star (M.basis (first 1 + (e * 2 + 1)) 0 0 p) * M.near (first 1 + (e * 2 + 1))) =
      M.ω (star (M.basis (first 1 + e * 2) 0 0 p) * M.near (first 1 + e * 2)) := by
    simp only [basis, a2, star_sum, sum_mul, map_sum, star_smul, smul_mul_assoc, map_smul]
    --> ⊢ ∑ x ∈ range (nc (first 1 + e * 2)), star (cg (pat (first 1 + (e * 2 + 1))) 0 x p) • M.ω (star (M.str (first 1 + (e * 2 + 1)) 0 0 x) * M.near (first 1 + (e * 2 + 1))) = ∑ x ∈ range (nc (first 1 + e * 2)), star (cg (pat (first 1 + e * 2)) 0 x p) • M.ω (star (M.str (first 1 + e * 2) 0 0 x) * M.near (first 1 + e * 2))
    refine sum_congr rfl fun x hx => ?_
    --> x : ℕ;  hx : x ∈ range (nc (first 1 + e * 2))
    --> ⊢ star (cg (pat (first 1 + (e * 2 + 1))) 0 x p) • M.ω (star (M.str (first 1 + (e * 2 + 1)) 0 0 x) * M.near (first 1 + (e * 2 + 1))) = star (cg (pat (first 1 + e * 2)) 0 x p) • M.ω (star (M.str (first 1 + e * 2) 0 0 x) * M.near (first 1 + e * 2))
    rw [mem_range] at hx hp
    --> hp : p < mult (first 1 + e * 2);  hx : x < nc (first 1 + e * 2)
    obtain ⟨b1, b2⟩ := M.of_isadjoint (ha e he) hx
    --> b1 : M.near (first 1 + (e * 2 + 1)) = M.near (first 1 + e * 2)
    --> b2 : M.str (first 1 + (e * 2 + 1)) 0 0 x = star (M.str (first 1 + e * 2) 0 0 x)
    rw [b1, b2, star_star, a4 x hx p hp, M.near_eq hS fun l hl => ?_]
    --> l : ℕ;  hl : l < length (first 1 + e * 2)
    --> ⊢ Inside (site (first 1 + e * 2) l) ∧ ∀ i < l, site (first 1 + e * 2) i ≠ site (first 1 + e * 2) l
    obtain ⟨c1, c2, c3, c4, c5, -⟩ := hs (e * 2) (by omega) l hl
    --> c1 : 0 < site (first 1 + e * 2) l % 16;  c2 : site (first 1 + e * 2) l % 16 < 15
    --> c3 : 16 ≤ site (first 1 + e * 2) l;  c4 : site (first 1 + e * 2) l < 240
    --> c5 : ∀ i < l, site (first 1 + e * 2) i ≠ site (first 1 + e * 2) l
    exact ⟨⟨c1, c2, c3, c4⟩, c5⟩
  rw [this, show e * 2 % 2 = 0 by omega, show (e * 2 + 1) % 2 = 1 by omega, show (e * 2 + 1) / 2 = e * 2 / 2 by omega]
  --> ⊢ (-1) ^ 0 * multiplier (estart (e * 2 / 2) + p) * … + (-1) ^ 1 * multiplier (estart (e * 2 / 2) + p) * M.ω (star (M.basis (first 1 + e * 2) 0 0 p) * M.near (first 1 + e * 2)) = 0
  ring

theorem bound (hF : Facts) (hS : M.Stationary) : -(0.000166876 * M.ω 1) ≤ M.local_energy := by
  have motion := M.motion_zero hF hS
  --> motion : ∑ a ∈ range (count 1), ∑ b ∈ range (partners 1 a), ∑ g ∈ range (turns 1), M.pairVal 1 (first 1 + a) (partner 1 a b) g = 0
  obtain ⟨-, -, -, -, -, -, hρ, ⟨s0, s1, s2, s3⟩, hH, ⟨hpsd, hns⟩, hrow, -, -, -, -, hfr, hl1, hl2, hcost, -⟩ := hF
  --> hρ : ∀ r < 5, ∀ h < 8, ∀ g < 8, ∀ i < dim r, ∀ j < dim r, ∑ k ∈ range (dim r), rho r h k i * rho r (gmul h g) k j = rho r g i j
  --> s0 : 1 < ns;  s1 : first 0 = 0;  s2 : count 0 = 8;  s3 : nm 0 = 1
  --> hH : ∀ a < 8, length a = 1 ∧ nc a = 1 ∧ mult a = 1 ∧ cg (pat a) 0 0 0 = 1 ∧ (site a 0 = if a < 4 then 0 else if a < 6 then 1 else 17) ∧ op a 0 0 0 = if a < 2 then 6 * a else 8 + a % 2
  --> hpsd : ∀ u < 4, ∀ v < 4, ∀ r < 5, ns ≤ 4 * u + v + 2 ∨ psd (rows (4 * u + v + 2) * dim r) fun i j => gram (4 * u + v + 2) r i j
  --> hns : ns ≤ 17;  hrow : ∀ s < ns, ∀ a < count s, row (first s + a) + mult (first s + a) ≤ rows s
  --> hfr : ∀ u < 4, ∀ v < 5, ns ≤ 5 * u + v ∨ ∀ a < count (5 * u + v), ∀ b < partners (5 * u + v) a, ∀ g < turns (5 * u + v), framed (first (5 * u + v) + a) (partner (5 * u + v) a b) g (frame (first (5 * u + v) + a) (partner (5 * u + v) a b) g) = 1
  --> hl1 : ∀ u < 4, ∀ v < 5, ns ≤ 5 * u + v ∨ ∀ a < count (5 * u + v), ∀ b < partners (5 * u + v) a, ∀ g < turns (5 * u + v), ∀ c < many (first (5 * u + v) + a) (partner (5 * u + v) a b) (frame (first (5 * u + v) + a) (partner (5 * u + v) a b) g), listed (5 * u + v) a b g c (itemW (5 * u + v) a b g c) (itemJ (5 * u + v) a b g c) = 1
  --> hl2 : ∀ w < groups, ∀ j < members w, listed (itemS w j) (itemA w j) (itemB w j) (itemG w j) (itemC w j) w j = 1
  --> hcost : ∑ w ∈ range groups, cost w ≤ 166876e-9
  have hfr' := fun s (hs : s < ns) => (hfr (s / 5) (by omega) (s % 5) (by omega)).resolve_left (by omega)
  --> hfr' : ∀ s < ns, ∀ a < count (5 * (s / 5) + s % 5), ∀ b < partners (5 * (s / 5) + s % 5) a, ∀ g < turns (5 * (s / 5) + s % 5), framed (first (5 * (s / 5) + s % 5) + a) (partner (5 * (s / 5) + s % 5) a b) g (frame (first (5 * (s / 5) + s % 5) + a) (partner (5 * (s / 5) + s % 5) a b) g) = 1
  have hl1' := fun s (hs : s < ns) => (hl1 (s / 5) (by omega) (s % 5) (by omega)).resolve_left (by omega)
  --> hl1' : ∀ s < ns, ∀ a < count (5 * (s / 5) + s % 5), ∀ b < partners (5 * (s / 5) + s % 5) a, ∀ g < turns (5 * (s / 5) + s % 5), ∀ c < many (first (5 * (s / 5) + s % 5) + a) (partner (5 * (s / 5) + s % 5) a b) (frame (first (5 * (s / 5) + s % 5) + a) (partner (5 * (s / 5) + s % 5) a b) g), listed (5 * (s / 5) + s % 5) a b g c (itemW (5 * (s / 5) + s % 5) a b g c) (itemJ (5 * (s / 5) + s % 5) a b g c) = 1
  simp only [Nat.div_add_mod] at hfr' hl1'
  --> hfr' : ∀ s < ns, ∀ a < count s, ∀ b < partners s a, ∀ g < turns s, framed (first s + a) (partner s a b) g (frame (first s + a) (partner s a b) g) = 1
  --> hl1' : ∀ s < ns, ∀ a < count s, ∀ b < partners s a, ∀ g < turns s, ∀ c < many (first s + a) (partner s a b) (frame (first s + a) (partner s a b) g), listed s a b g c (itemW s a b g c) (itemJ s a b g c) = 1
  have L1 := fun s hs a ha b hb g hg c hc => of_flag (hl1' s hs a ha b hb g hg c hc)
  have L2 := fun w hw j hj => of_flag (hl2 w hw j hj)
  have upper : ∑ w ∈ range groups, ∑ j ∈ range (members w),
      M.itemVal (itemS w j) (first (itemS w j) + itemA w j) (partner (itemS w j) (itemA w j) (itemB w j)) (itemG w j) (itemC w j) ≤ 0.000166876 * M.ω 1 := by
    refine le_trans ?_ (mul_le_mul_of_nonneg_right hcost M.one_nonneg)
    --> ⊢ … ≤ (∑ w ∈ range groups, cost w) * M.ω 1
    rw [sum_mul]
    --> ⊢ … ≤ ∑ i ∈ range groups, cost i * M.ω 1
    refine sum_le_sum fun w hw => M.group w (((single_le_sum (fun w _ => cost_nonneg w) hw).trans hcost).trans_lt (by norm_num)) ?_
    --> w : ℕ;  hw : w ∈ range groups
    --> ⊢ ∀ j < members w, ∀ (a b : ℕ), a = first (itemS w j) + itemA w j → b = partner (itemS w j) (itemA w j) (itemB w j) → framed a b (itemG w j) (frame a b (itemG w j)) = 1 ∧ itemC w j < many a b (frame a b (itemG w j))
    rintro j hj a b rfl rfl
    --> j : ℕ;  hj : j < members w
    --> ⊢ framed (first (itemS w j) + itemA w j) (partner (itemS w j) (itemA w j) (itemB w j)) (itemG w j) (frame (first (itemS w j) + itemA w j) (partner (itemS w j) (itemA w j) (itemB w j)) (itemG w j)) = 1 ∧ itemC w j < many (first (itemS w j) + itemA w j) (partner (itemS w j) (itemA w j) (itemB w j)) (frame (first (itemS w j) + itemA w j) (partner (itemS w j) (itemA w j) (itemB w j)) (itemG w j))
    obtain ⟨a1, a2, a3, a4, a5⟩ := (L2 w (mem_range.1 hw) j hj).1
    --> a1 : itemS w j < ns;  a2 : itemA w j < count (itemS w j)
    --> a3 : itemB w j < partners (itemS w j) (itemA w j);  a4 : itemG w j < turns (itemS w j)
    --> a5 : itemC w j < many (first (itemS w j) + itemA w j) (partner (itemS w j) (itemA w j) (itemB w j)) (frame (first (itemS w j) + itemA w j) (partner (itemS w j) (itemA w j) (itemB w j)) (itemG w j))
    exact ⟨hfr' _ a1 _ a2 _ a3 _ a4, a5⟩
  have regroup : ∑ t ∈ (range groups).sigma fun w => range (members w),
      M.itemVal (itemS t.1 t.2) (first (itemS t.1 t.2) + itemA t.1 t.2) (partner (itemS t.1 t.2) (itemA t.1 t.2) (itemB t.1 t.2)) (itemG t.1 t.2) (itemC t.1 t.2) =
      ∑ t ∈ (range ns).sigma fun s => (range (count s)).sigma fun a => (range (partners s a)).sigma fun b => (range (turns s)).sigma fun g =>
        range (many (first s + a) (partner s a b) (frame (first s + a) (partner s a b) g)),
      M.itemVal t.1 (first t.1 + t.2.1) (partner t.1 t.2.1 t.2.2.1) t.2.2.2.1 t.2.2.2.2 := by
    refine sum_nbij' (fun t => ⟨itemS t.1 t.2, itemA t.1 t.2, itemB t.1 t.2, itemG t.1 t.2, itemC t.1 t.2⟩)
      (fun t => ⟨itemW t.1 t.2.1 t.2.2.1 t.2.2.2.1 t.2.2.2.2, itemJ t.1 t.2.1 t.2.2.1 t.2.2.2.1 t.2.2.2.2⟩) ?_ ?_ ?_ ?_ fun _ _ => rfl
    --> ⊢ ∀ a ∈ …, ⟨itemS a.fst a.snd, ⟨itemA a.fst a.snd, ⟨itemB a.fst a.snd, ⟨itemG a.fst a.snd, itemC a.fst a.snd⟩⟩⟩⟩ ∈ …
    all_goals simp only [mem_sigma, mem_range]
    · rintro ⟨w, j⟩ ⟨hw, hj⟩; /-> w j : ℕ;  hw : ⟨w, j⟩.fst < groups;  hj : ⟨w, j⟩.snd < members ⟨w, j⟩.fst  ⊢ (long) -/ exact (L2 w hw j hj).1
    · rintro ⟨s, a, b, g, c⟩ ⟨hs, ha, hb, hg, hc⟩; /-> s a b g c : ℕ;  hs : ⟨s, ⟨a, ⟨b, ⟨g, c⟩⟩⟩⟩.fst < ns;  ha : ⟨s, ⟨a, ⟨b, ⟨g, c⟩⟩⟩⟩.snd.fst < count ⟨s, ⟨a, ⟨b, ⟨g, c⟩⟩⟩⟩.fst;  hb : ⟨s, ⟨a, ⟨b, ⟨g, c⟩⟩⟩⟩.snd.snd.fst < partners ⟨s, ⟨a, ⟨b, ⟨g, c⟩⟩⟩⟩.fst ⟨s, ⟨a, ⟨b, ⟨g, c⟩⟩⟩⟩.snd.fst;  hg : ⟨s, ⟨a, ⟨b, ⟨g, c⟩⟩⟩⟩.snd.snd.snd.fst < turns ⟨s, ⟨a, ⟨b, ⟨g, c⟩⟩⟩⟩.fst  ⊢ (long) -/ exact (L1 s hs a ha b hb g hg c hc).2.1
    --> ⊢ ∀ (a : (_ : ℕ) × ℕ), a.fst < groups ∧ a.snd < members a.fst → ⟨itemW (itemS a.fst a.snd) (itemA a.fst a.snd) (itemB a.fst a.snd) (itemG a.fst a.snd) (itemC a.fst a.snd), itemJ (itemS a.fst a.snd) (itemA a.fst a.snd) (itemB a.fst a.snd) (itemG a.fst a.snd) (itemC a.fst a.snd)⟩ = a
    · rintro ⟨w, j⟩ ⟨hw, hj⟩
      --> w j : ℕ;  hw : ⟨w, j⟩.fst < groups;  hj : ⟨w, j⟩.snd < members ⟨w, j⟩.fst
      --> ⊢ ⟨itemW (itemS ⟨w, j⟩.fst ⟨w, j⟩.snd) (itemA ⟨w, j⟩.fst ⟨w, j⟩.snd) (itemB ⟨w, j⟩.fst ⟨w, j⟩.snd) (itemG ⟨w, j⟩.fst ⟨w, j⟩.snd) (itemC ⟨w, j⟩.fst ⟨w, j⟩.snd), itemJ (itemS ⟨w, j⟩.fst ⟨w, j⟩.snd) (itemA ⟨w, j⟩.fst ⟨w, j⟩.snd) (itemB ⟨w, j⟩.fst ⟨w, j⟩.snd) (itemG ⟨w, j⟩.fst ⟨w, j⟩.snd) (itemC ⟨w, j⟩.fst ⟨w, j⟩.snd)⟩ = ⟨w, j⟩
      obtain ⟨e1, e2⟩ := (L2 w hw j hj).2.2.2
      --> e1 : itemW (itemS w j) (itemA w j) (itemB w j) (itemG w j) (itemC w j) = w
      --> e2 : itemJ (itemS w j) (itemA w j) (itemB w j) (itemG w j) (itemC w j) = j
      dsimp only; /-> ⊢ ⟨itemW (itemS w j) (itemA w j) (itemB w j) (itemG w j) (itemC w j), itemJ (itemS w j) (itemA w j) (itemB w j) (itemG w j) (itemC w j)⟩ = ⟨w, j⟩ -/ rw [e1, e2]
    · rintro ⟨s, a, b, g, c⟩ ⟨hs, ha, hb, hg, hc⟩
      --> s a b g c : ℕ;  hs : ⟨s, ⟨a, ⟨b, ⟨g, c⟩⟩⟩⟩.fst < ns
      --> ha : ⟨s, ⟨a, ⟨b, ⟨g, c⟩⟩⟩⟩.snd.fst < count ⟨s, ⟨a, ⟨b, ⟨g, c⟩⟩⟩⟩.fst
      --> hb : ⟨s, ⟨a, ⟨b, ⟨g, c⟩⟩⟩⟩.snd.snd.fst < partners ⟨s, ⟨a, ⟨b, ⟨g, c⟩⟩⟩⟩.fst ⟨s, ⟨a, ⟨b, ⟨g, c⟩⟩⟩⟩.snd.fst
      --> hg : ⟨s, ⟨a, ⟨b, ⟨g, c⟩⟩⟩⟩.snd.snd.snd.fst < turns ⟨s, ⟨a, ⟨b, ⟨g, c⟩⟩⟩⟩.fst  ⊢ (long)
      obtain ⟨e1, e2, e3, e4, e5⟩ := (L1 s hs a ha b hb g hg c hc).2.2.1
      --> e1 : itemS (itemW s a b g c) (itemJ s a b g c) = s
      --> e2 : itemA (itemW s a b g c) (itemJ s a b g c) = a
      --> e3 : itemB (itemW s a b g c) (itemJ s a b g c) = b
      --> e4 : itemG (itemW s a b g c) (itemJ s a b g c) = g
      --> e5 : itemC (itemW s a b g c) (itemJ s a b g c) = c  ⊢ (long)
      dsimp only; /-> ⊢ ⟨itemS (itemW s a b g c) (itemJ s a b g c), ⟨itemA (itemW s a b g c) (itemJ s a b g c), ⟨itemB (itemW s a b g c) (itemJ s a b g c), ⟨itemG (itemW s a b g c) (itemJ s a b g c), itemC (itemW s a b g c) (itemJ s a b g c)⟩⟩⟩⟩ = ⟨s, ⟨a, ⟨b, ⟨g, c⟩⟩⟩⟩ -/ rw [e1, e2, e3, e4, e5]
  simp only [sum_sigma] at regroup
  rw [regroup, sum_congr rfl fun s hs => sum_congr rfl fun a ha => sum_congr rfl fun b hb => sum_congr rfl fun g hg =>
    M.sum_items (s := s) (hfr' s (mem_range.1 hs) a (mem_range.1 ha) b (mem_range.1 hb) g (mem_range.1 hg)),
    ← add_sum_erase _ _ (mem_range.2 (show 0 < ns by omega))] at upper
  --> upper : ∑ a ∈ range (count 0), ∑ b ∈ range (partners 0 a), ∑ g ∈ range (turns 0), M.pairVal 0 (first 0 + a) (partner 0 a b) g + ∑ x ∈ (range ns).erase 0, ∑ a ∈ range (count x), ∑ b ∈ range (partners x a), ∑ g ∈ range (turns x), M.pairVal x (first x + a) (partner x a b) g ≤ 166876e-9 * M.ω 1
  have rest : 0 ≤ ∑ s ∈ (range ns).erase 0, ∑ a ∈ range (count s), ∑ b ∈ range (partners s a), ∑ g ∈ range (turns s),
      M.pairVal s (first s + a) (partner s a b) g := sum_nonneg fun s hs => by
    --> s : ℕ;  hs : s ∈ (range ns).erase 0
    --> ⊢ 0 ≤ ∑ a ∈ range (count s), ∑ b ∈ range (partners s a), ∑ g ∈ range (turns s), M.pairVal s (first s + a) (partner s a b) g
    have h0 := ne_of_mem_erase hs
    --> h0 : s ≠ 0
    have h2 := mem_range.1 (mem_of_mem_erase hs)
    --> h2 : s < ns
    by_cases h1 : s = 1
    --> h1 : s = 1
    · rw [h1, motion]
    --> h1 : ¬s = 1
    simp only [partners, partner, turns, h1, show ¬s < 2 by omega, if_false]
    --> ⊢ 0 ≤ ∑ x ∈ range (count s), ∑ x_1 ∈ range (x + 1), ∑ x_2 ∈ range 8, M.pairVal s (first s + x) (first s + x_1) x_2
    refine M.sector_nonneg hρ h0 h1 (fun r hr => ?_) (hrow s h2)
    --> r : ℕ;  hr : r < 5  ⊢ psd (rows s * dim r) fun i j => gram s r i j
    have := (hpsd ((s - 2) / 4) (by omega) ((s - 2) % 4) (by omega) r hr).resolve_left (by omega)
    --> this : psd (rows (4 * ((s - 2) / 4) + (s - 2) % 4 + 2) * dim r) fun i j => gram (4 * ((s - 2) / 4) + (s - 2) % 4 + 2) r i j
    rwa [show 4 * ((s - 2) / 4) + (s - 2) % 4 + 2 = s by omega] at this
  have zero : ∑ a ∈ range (count 0), ∑ b ∈ range (partners 0 a), ∑ g ∈ range (turns 0), M.pairVal 0 (first 0 + a) (partner 0 a b) g = -M.local_energy := by
    have hb : ∀ a < 8, M.basis a 0 0 0 = M.E (if a < 4 then 0 else if a < 6 then 1 else 17) (if a < 2 then 6 * a else 8 + a % 2) := fun a ha => by
      --> a : ℕ;  ha : a < 8
      --> ⊢ M.basis a 0 0 0 = M.E (if a < 4 then 0 else if a < 6 then 1 else 17) (if a < 2 then 6 * a else 8 + a % 2)
      obtain ⟨h1, h2, -, h4, h5, h6⟩ := hH a ha
      --> h1 : length a = 1;  h2 : nc a = 1;  h4 : cg (pat a) 0 0 0 = 1
      --> h5 : site a 0 = if a < 4 then 0 else if a < 6 then 1 else 17
      --> h6 : op a 0 0 0 = if a < 2 then 6 * a else 8 + a % 2
      simp only [basis, str, W, h1, h2, sum_range_one, h4, one_smul, oprod, one_mul, act_zero, h5, h6]
    have hp : ∀ a ∈ range 8, ∀ b ∈ range (a + 1), ∑ g ∈ range (turns 0), M.pairVal 0 a b g = -energy a b * M.ω (star (M.basis a 0 0 0) * M.basis b 0 0 0) := by
      intro a ha b hb
      --> a : ℕ;  ha : a ∈ range 8;  b : ℕ;  hb : b ∈ range (a + 1)
      rw [mem_range] at ha hb
      --> ha : a < 8;  hb : b < a + 1
      simp [pairVal, turns, s3, (hH a ha).2.2.1, (hH b (by omega)).2.2.1, weight]
    simp only [partners, partner, zero_ne_one, if_false, s1, s2, zero_add]
    --> ⊢ ∑ x ∈ range 8, ∑ x_1 ∈ range (x + 1), ∑ x_2 ∈ range (turns 0), M.pairVal 0 x x_1 x_2 = -M.local_energy
    rw [sum_congr rfl fun a ha => sum_congr rfl (hp a ha)]
    --> ⊢ ∑ a ∈ range 8, ∑ x ∈ range (a + 1), -energy a x * M.ω (star (M.basis a 0 0 0) * M.basis x 0 0 0) = -M.local_energy
    simp [sum_range_succ, hb, energy, local_energy, M.one]
    ring
  linarith

end Hub.Model


/-! ## Electrons -/
namespace Hub
open Finset Numerics

section Site
variable {R : Type} [Ring R] [Algebra ℝ R] [StarRing R] [StarModule ℝ R]

/-- `(lowering a b j)` takes the state `j` of a site to the empty state. -/
def lowering (a b : R) : ℕ → R
  | 0 => a * (star a * (b * star b))
  | 1 => a * (b * star b)
  | 2 => a * (star a * b)
  | _ => b * a

/-- The operator on a site with the matrix `M`, if `a` and `b` remove its two electrons. -/
def onSite (a b : R) (M : ℕ → ℕ → ℝ) : R := ∑ i ∈ range 4, ∑ j ∈ range 4, M i j • (star (lowering a b i) * lowering a b j)

structure IsSite (a b : R) : Prop where
  aa : a * a = 0
  bb : b * b = 0
  ba : b * a = -(a * b)
  aA : a * star a = 1 - star a * a
  bB : b * star b = 1 - star b * b
  bA : b * star a = -(star a * b)

variable {a b : R}

lemma IsSite.table (h : IsSite a b) :
    (∀ i < 4, ∀ j < 4, lowering a b i * star (lowering a b j) = if i = j then lowering a b 0 else 0) ∧
    (∀ j < 4, lowering a b 0 * lowering a b j = lowering a b j) ∧
    onSite a b (fun i j => if i = j then 1 else 0) = 1 ∧
    onSite a b (fun i j => if i = 0 ∧ j = 3 then 1 else 0) = b * a ∧
    onSite a b (fun i j => if (i = 0 ∧ j = 1) ∨ (i = 2 ∧ j = 3) then 1 else 0) = a ∧
    onSite a b (fun i j => if i = 0 ∧ j = 2 then 1 else if i = 1 ∧ j = 3 then -1 else 0) = b ∧
    star (b * a) * (b * a) = star a * a * (star b * b) := by
  obtain ⟨aa, bb, ba, aA, bB, bA⟩ := h
  --> aa : a * a = 0;  bb : b * b = 0;  ba : b * a = -(a * b);  aA : a * star a = 1 - star a * a
  --> bB : b * star b = 1 - star b * b;  bA : b * star a = -(star a * b)
  have AA : star a * star a = 0 := by rw [← star_mul, aa, star_zero]
  have BB : star b * star b = 0 := by rw [← star_mul, bb, star_zero]
  have BA : star b * star a = -(star a * star b) := by rw [← star_mul, ← star_mul, ba]; /-> ⊢ star (a * b) = -star (-(a * b)) -/ simp
  have Ba : star b * a = -(a * star b) := by have := congrArg star bA; simp at this; /-> this : a * star b = -(star b * a) -/ simp [this]
  have r : ∀ {x y z : R}, x * y = z → ∀ w, x * (y * w) = z * w := fun h w => by rw [← h, mul_assoc]
  refine ⟨fun i hi j hj => ?_, fun j hj => ?_, ?_, ?_, ?_, ?_, ?_⟩
  on_goal 2 => interval_cases j
  --> i : ℕ;  hi : i < 4;  j : ℕ;  hj : j < 4
  --> ⊢ lowering a b i * star (lowering a b j) = if i = j then lowering a b 0 else 0
  on_goal 1 => interval_cases i <;> interval_cases j
  --> hi hj : 0 < 4  ⊢ lowering a b 0 * star (lowering a b 0) = if 0 = 0 then lowering a b 0 else 0
  all_goals simp [onSite, sum_range_succ, lowering, mul_assoc, mul_sub, sub_mul, aa, bb, ba, aA, bB, bA, AA, BB, BA, Ba,
    r aa, r bb, r ba, r aA, r bB, r bA, r AA, r BB, r BA, r Ba]
  --> hi hj : 2 < 4
  --> ⊢ 1 - star b * b - (star a * a - star a * (a * (star b * b))) = 1 - star a * a - (star b * b - star a * (a * (star b * b)))
  all_goals abel

lemma onSite_congr {M N : ℕ → ℕ → ℝ} (h : ∀ i < 4, ∀ j < 4, M i j = N i j) : onSite a b M = onSite a b N :=
  sum_congr rfl fun i hi => sum_congr rfl fun j hj => by rw [h i (mem_range.1 hi) j (mem_range.1 hj)]

lemma onSite_star (M : ℕ → ℕ → ℝ) : star (onSite a b M) = onSite a b fun i j => M j i := by
  simp only [onSite, star_sum, star_smul, star_trivial, star_mul, star_star]
  --> ⊢ ∑ x ∈ range 4, ∑ x_1 ∈ range 4, M x x_1 • (star (lowering a b x_1) * lowering a b x) = ∑ x ∈ range 4, ∑ x_1 ∈ range 4, M x_1 x • (star (lowering a b x) * lowering a b x_1)
  exact sum_comm

lemma onSite_sum (T : Finset ℕ) (c : ℕ → ℝ) (M : ℕ → ℕ → ℕ → ℝ) :
    ∑ d ∈ T, c d • onSite a b (M d) = onSite a b fun i j => ∑ d ∈ T, c d * M d i j := by
  simp only [onSite, smul_sum, sum_smul, smul_smul, sum_comm (s := T)]

lemma IsSite.mul (h : IsSite a b) (M N : ℕ → ℕ → ℝ) :
    onSite a b M * onSite a b N = onSite a b fun i j => ∑ k ∈ range 4, M i k * N k j := by
  unfold onSite
  --> ⊢ (∑ i ∈ range 4, ∑ j ∈ range 4, M i j • (star (lowering a b i) * lowering a b j)) * ∑ i ∈ range 4, ∑ j ∈ range 4, N i j • (star (lowering a b i) * lowering a b j) = ∑ i ∈ range 4, ∑ j ∈ range 4, (fun i j => ∑ k ∈ range 4, M i k * N k j) i j • (star (lowering a b i) * lowering a b j)
  rw [sum_mul]
  --> ⊢ ∑ i ∈ range 4, (∑ j ∈ range 4, …) * … = …
  refine sum_congr rfl fun i _ => ?_
  --> i : ℕ;  x✝ : i ∈ range 4
  --> ⊢ (∑ j ∈ range 4, M i j • (star (lowering a b i) * lowering a b j)) * ∑ i ∈ range 4, ∑ j ∈ range 4, N i j • (star (lowering a b i) * lowering a b j) = ∑ j ∈ range 4, (fun i j => ∑ k ∈ range 4, M i k * N k j) i j • (star (lowering a b i) * lowering a b j)
  simp only [sum_smul]
  --> ⊢ … = ∑ x ∈ range 4, ∑ i_1 ∈ range 4, (M i i_1 * N i_1 x) • (star (lowering a b i) * lowering a b x)
  rw [sum_mul_sum, eq_comm, sum_comm]
  --> ⊢ ∑ y ∈ range 4, ∑ x ∈ range 4, (M i y * N y x) • … = ∑ i_1 ∈ range 4, ∑ j ∈ range 4, M i i_1 • (star (lowering a b i) * lowering a b i_1) * ∑ j_1 ∈ range 4, N j j_1 • (star (lowering a b j) * lowering a b j_1)
  refine sum_congr rfl fun k hk => ?_
  --> k : ℕ;  hk : k ∈ range 4
  --> ⊢ ∑ x ∈ range 4, (M i k * N k x) • … = ∑ j ∈ range 4, M i k • (star (lowering a b i) * lowering a b k) * …
  have e : ∀ l ∈ range 4, ∀ j ∈ range 4, star (lowering a b i) * lowering a b k * (star (lowering a b l) * lowering a b j) =
      if k = l then star (lowering a b i) * lowering a b j else 0 := fun l hl j hj => by
    --> l : ℕ;  hl : l ∈ range 4;  j : ℕ;  hj : j ∈ range 4
    --> ⊢ star (lowering a b i) * lowering a b k * (star (lowering a b l) * lowering a b j) = if k = l then star (lowering a b i) * lowering a b j else 0
    rw [mul_assoc, ← mul_assoc (lowering a b k), h.table.1 k (mem_range.1 hk) l (mem_range.1 hl)]
    --> ⊢ star (lowering a b i) * ((if k = l then lowering a b 0 else 0) * lowering a b j) = …
    split_ifs <;> simp [h.table.2.1 j (mem_range.1 hj)]
  simp only [mul_sum, smul_mul_smul_comm]
  --> ⊢ … = ∑ x ∈ range 4, ∑ x_1 ∈ range 4, (M i k * N x x_1) • (star (lowering a b i) * lowering a b k * (star (lowering a b x) * lowering a b x_1))
  rw [sum_comm]
  --> ⊢ … = ∑ y ∈ range 4, ∑ x ∈ range 4, (M i k * N x y) • (… * (star (lowering a b x) * lowering a b y))
  refine sum_congr rfl fun j hj => ?_
  --> j : ℕ;  hj : j ∈ range 4
  --> ⊢ (M i k * N k j) • (star (lowering a b i) * lowering a b j) = ∑ x ∈ range 4, (M i k * N x j) • (… * (star (lowering a b x) * lowering a b j))
  rw [sum_eq_single_of_mem k hk fun l hl hne => by rw [e l hl j hj, if_neg hne.symm, smul_zero], e k hk j hj, if_pos rfl]

lemma onSite_swap {z : R} {p q : ℕ} {M : ℕ → ℕ → ℝ} (hM : ∀ i < 4, ∀ j < 4, ((i + 1) / 2 + (j + 1) / 2) % 2 = q ∨ M i j = 0)
    (h : Swap p z a ∧ Swap p z (star a)) (k : Swap p z b ∧ Swap p z (star b)) : Swap (p * q) z (onSite a b M) := by
  obtain ⟨ha, hA⟩ := h
  --> ha : Swap p z a;  hA : Swap p z (star a)
  obtain ⟨hb, hB⟩ := k
  --> hb : Swap p z b;  hB : Swap p z (star b)
  have h1 : ∀ j < 4, Swap (p * ((j + 1) / 2)) z (lowering a b j) ∧ Swap (p * ((j + 1) / 2)) z (star (lowering a b j)) := by
    intro j hj
    --> j : ℕ;  hj : j < 4
    interval_cases j <;> simp only [lowering, star_mul, star_star]
    --> hj : 0 < 4
    --> ⊢ Swap (p * ((0 + 1) / 2)) z (a * (star a * (b * star b))) ∧ Swap (p * ((0 + 1) / 2)) z (b * star b * a * star a)
    · exact ⟨(ha.mul (hA.mul (hb.mul hB))).mod (by omega), (((hb.mul hB).mul ha).mul hA).mod (by omega)⟩
    --> hj : 1 < 4
    --> ⊢ Swap (p * ((1 + 1) / 2)) z (a * (b * star b)) ∧ Swap (p * ((1 + 1) / 2)) z (b * star b * star a)
    · exact ⟨(ha.mul (hb.mul hB)).mod (by omega), ((hb.mul hB).mul hA).mod (by omega)⟩
    --> hj : 2 < 4
    --> ⊢ Swap (p * ((2 + 1) / 2)) z (a * (star a * b)) ∧ Swap (p * ((2 + 1) / 2)) z (star b * a * star a)
    · exact ⟨(ha.mul (hA.mul hb)).mod (by omega), ((hB.mul ha).mul hA).mod (by omega)⟩
    --> hj : 3 < 4  ⊢ Swap (p * ((3 + 1) / 2)) z (b * a) ∧ Swap (p * ((3 + 1) / 2)) z (star a * star b)
    · exact ⟨(hb.mul ha).mod (by omega), (hA.mul hB).mod (by omega)⟩
  simp only [Swap, onSite, mul_sum, sum_mul, smul_sum]
  --> ⊢ ∑ x ∈ range 4, ∑ i ∈ range 4, z * M x i • (star (lowering a b x) * lowering a b i) = ∑ x ∈ range 4, ∑ x_1 ∈ range 4, (-1) ^ (p * q) • (M x x_1 • (star (lowering a b x) * lowering a b x_1) * z)
  refine sum_congr rfl fun i hi => sum_congr rfl fun j hj => ?_
  --> i : ℕ;  hi : i ∈ range 4;  j : ℕ;  hj : j ∈ range 4
  --> ⊢ z * M i j • (star (lowering a b i) * lowering a b j) = (-1) ^ (p * q) • (M i j • (star (lowering a b i) * lowering a b j) * z)
  rw [mem_range] at hi hj
  --> hi : i < 4;  hj : j < 4
  rcases hM i hi j hj with e | e
  --> e : ((i + 1) / 2 + (j + 1) / 2) % 2 = q
  · have : _ * _ = _ := ((h1 i hi).2.mul (h1 j hj).1).mod (f := p * q) (by rw [← e, ← mul_add, Nat.mul_mod_mod])
    --> this : z * (star (lowering a b i) * lowering a b j) = (-1) ^ (p * q) • (star (lowering a b i) * lowering a b j * z)
    rw [mul_smul_comm, this, smul_mul_assoc, smul_comm]
  --> e : M i j = 0
  · simp [e]
end Site

section Fermions
variable {Λ : Type} [Fintype Λ] [LinearOrder Λ]

noncomputable def sgn (m : Λ × Fin 2) (s : Finset (Λ × Fin 2)) : ℝ := (-1) ^ (s.filter fun k => toLex k < toLex m).card

lemma sgn_insert (m : Λ × Fin 2) {k : Λ × Fin 2} {s : Finset (Λ × Fin 2)} (h : k ∉ s) :
    sgn m (insert k s) = (if toLex k < toLex m then -1 else 1) * sgn m s := by
  unfold sgn
  --> ⊢ (-1) ^ #({k ∈ insert k s | toLex k < toLex m}) = … * (-1) ^ #({k ∈ s | toLex k < toLex m})
  rw [filter_insert]
  --> ⊢ (-1) ^ #(if toLex k < toLex m then insert k ({k ∈ s | toLex k < toLex m}) else {k ∈ s | toLex k < toLex m}) = …
  split_ifs
  --> h✝ : toLex k < toLex m
  --> ⊢ (-1) ^ #(insert k ({k ∈ s | toLex k < toLex m})) = -1 * (-1) ^ #({k ∈ s | toLex k < toLex m})
  · rw [card_insert_of_notMem (by simp [h]), pow_succ']
  --> h✝ : ¬toLex k < toLex m
  --> ⊢ (-1) ^ #({k ∈ s | toLex k < toLex m}) = 1 * (-1) ^ #({k ∈ s | toLex k < toLex m})
  · rw [one_mul]

lemma sgn_erase (m : Λ × Fin 2) {k : Λ × Fin 2} {s : Finset (Λ × Fin 2)} (h : k ∈ s) :
    sgn m (s.erase k) = (if toLex k < toLex m then -1 else 1) * sgn m s := by
  have := sgn_insert m (notMem_erase k s)
  --> this : sgn m (insert k (s.erase k)) = (if toLex k < toLex m then -1 else 1) * sgn m (s.erase k)
  rw [insert_erase h] at this
  --> this : sgn m s = (if toLex k < toLex m then -1 else 1) * sgn m (s.erase k)
  rw [this]; /-> ⊢ sgn m (s.erase k) = … * ((if toLex k < toLex m then -1 else 1) * sgn m (s.erase k)) -/ split_ifs <;> ring

lemma sgn_sq (m : Λ × Fin 2) (s : Finset (Λ × Fin 2)) (x : ℝ) : sgn m s * (sgn m s * x) = x := by
  rw [← mul_assoc, sgn, ← mul_pow]; simp

noncomputable def ann (m : Λ × Fin 2) : Operator Λ := annihilate m.1 m.2

lemma ann_apply (m : Λ × Fin 2) (s t) : ann m s t = if m ∉ s ∧ t = insert m s then sgn m s else 0 := rfl

lemma ann_mul (m : Λ × Fin 2) (A : Operator Λ) (s t) : (ann m * A) s t = if m ∈ s then 0 else sgn m s * A (insert m s) t := by
  by_cases h : m ∈ s <;> simp [Matrix.mul_apply, ann_apply, h]

lemma cre_mul (m : Λ × Fin 2) (A : Operator Λ) (s t) : (star (ann m) * A) s t = if m ∈ s then sgn m s * A (s.erase m) t else 0 := by
  have e : ∀ u, (m ∉ u ∧ s = insert m u) ↔ (m ∈ s ∧ u = s.erase m) := fun u =>
    ⟨by rintro ⟨h, rfl⟩; simp [h], by rintro ⟨h, rfl⟩; /-> h : m ∈ s  ⊢ m ∉ s.erase m ∧ s = insert m (s.erase m) -/ simp [h]⟩
  simp only [Matrix.mul_apply, Matrix.star_apply, star_trivial, ann_apply, e]
  --> ⊢ ∑ x, (if m ∈ s ∧ x = s.erase m then sgn m x else 0) * A x t = if m ∈ s then sgn m s * A (s.erase m) t else 0
  by_cases h : m ∈ s <;> simp [h, sgn_erase]

lemma order_sign {m k : Λ × Fin 2} (h : m ≠ k) : (if toLex k < toLex m then -1 else 1 : ℝ) = -(if toLex m < toLex k then -1 else 1) := by
  rcases lt_or_gt_of_ne (toLex.injective.ne h) with h | h <;> simp [h, h.not_gt]

lemma ann_ann (m k : Λ × Fin 2) : ann m * ann k = -(ann k * ann m) := by
  suffices ∀ A : Operator Λ, ann m * (ann k * A) = -(ann k * (ann m * A)) by simpa using this 1
  intro A; ext s t
  --> A : Operator Λ;  s t : Finset (Λ × Fin 2)  ⊢ (ann m * (ann k * A)) s t = (-(ann k * (ann m * A))) s t
  simp only [Matrix.neg_apply, ann_mul]
  --> ⊢ (if m ∈ s then 0 else sgn m s * if k ∈ insert m s then 0 else sgn k (insert m s) * A (insert k (insert m s)) t) = -if k ∈ s then 0 else sgn k s * if m ∈ insert k s then 0 else sgn m (insert k s) * A (insert m (insert k s)) t
  by_cases h : m = k
  --> h : m = k
  · simp [h]
  --> h : ¬m = k
  by_cases hm : m ∈ s <;> by_cases hk : k ∈ s <;>
    simp only [mem_insert, hm, hk, h, Ne.symm h, or_true, or_false, if_true, if_false, mul_zero, neg_zero]
  --> hm : m ∉ s;  hk : k ∉ s
  --> ⊢ sgn m s * (sgn k (insert m s) * A (insert k (insert m s)) t) = -(sgn k s * (sgn m (insert k s) * A (insert m (insert k s)) t))
  rw [sgn_insert _ hm, sgn_insert _ hk, order_sign h, insert_comm]; /-> ⊢ sgn m s * ((if toLex m < toLex k then -1 else 1) * sgn k s * A (insert m (insert k s)) t) = -(sgn k s * ((-if toLex m < toLex k then -1 else 1) * sgn m s * A (insert m (insert k s)) t)) -/ ring

lemma ann_cre (m k : Λ × Fin 2) (h : m ≠ k) : ann m * star (ann k) = -(star (ann k) * ann m) := by
  suffices ∀ A : Operator Λ, ann m * (star (ann k) * A) = -(star (ann k) * (ann m * A)) by simpa using this 1
  intro A; ext s t
  --> A : Operator Λ;  s t : Finset (Λ × Fin 2)
  --> ⊢ (ann m * (star (ann k) * A)) s t = (-(star (ann k) * (ann m * A))) s t
  simp only [Matrix.neg_apply, ann_mul, cre_mul]
  --> ⊢ (if m ∈ s then 0 else sgn m s * if k ∈ insert m s then sgn k (insert m s) * A ((insert m s).erase k) t else 0) = -if k ∈ s then sgn k s * if m ∈ s.erase k then 0 else sgn m (s.erase k) * A (insert m (s.erase k)) t else 0
  by_cases hm : m ∈ s <;> by_cases hk : k ∈ s <;>
    simp only [mem_insert, mem_erase, hm, hk, h, Ne.symm h, ne_eq, not_false_eq_true, true_and, or_true, or_false, if_true, if_false, mul_zero, neg_zero]
  --> hm : m ∉ s;  hk : k ∈ s
  --> ⊢ sgn m s * (sgn k (insert m s) * A ((insert m s).erase k) t) = -(sgn k s * (sgn m (s.erase k) * A (insert m (s.erase k)) t))
  rw [sgn_insert _ hm, sgn_erase _ hk, order_sign h, erase_insert_of_ne h]; /-> ⊢ sgn m s * ((if toLex m < toLex k then -1 else 1) * sgn k s * A (insert m (s.erase k)) t) = -(sgn k s * ((-if toLex m < toLex k then -1 else 1) * sgn m s * A (insert m (s.erase k)) t)) -/ ring

lemma ann_cre_self (m : Λ × Fin 2) : ann m * star (ann m) = 1 - star (ann m) * ann m := by
  suffices ∀ A : Operator Λ, ann m * (star (ann m) * A) = A - star (ann m) * (ann m * A) by simpa using this 1
  intro A; ext s t
  --> A : Operator Λ;  s t : Finset (Λ × Fin 2)
  --> ⊢ (ann m * (star (ann m) * A)) s t = (A - star (ann m) * (ann m * A)) s t
  simp only [Matrix.sub_apply, ann_mul, cre_mul]
  --> ⊢ (if m ∈ s then 0 else sgn m s * if m ∈ insert m s then sgn m (insert m s) * A ((insert m s).erase m) t else 0) = A s t - if m ∈ s then sgn m s * if m ∈ s.erase m then 0 else sgn m (s.erase m) * A (insert m (s.erase m)) t else 0
  by_cases hm : m ∈ s <;> simp [hm, sgn_insert, sgn_erase, sgn_sq]

lemma ann_self (m : Λ × Fin 2) : ann m * ann m = 0 := by
  ext s t; /-> s t : Finset (Λ × Fin 2)  ⊢ (ann m * ann m) s t = 0 s t -/ simp [ann_mul, ann_apply]

lemma isSite (x : Λ) : IsSite (ann (x, 0)) (ann (x, 1)) :=
  ⟨ann_self _, ann_self _, ann_ann _ _, ann_cre_self _, ann_cre_self _, ann_cre _ _ (by simp)⟩

lemma swap_ann {m k : Λ × Fin 2} (h : m ≠ k) : Swap 1 (ann m) (ann k) ∧ Swap 1 (ann m) (star (ann k)) := by
  simp only [Swap, pow_one, neg_smul, one_smul]
  --> ⊢ ann m * ann k = -(ann k * ann m) ∧ ann m * star (ann k) = -(star (ann k) * ann m)
  exact ⟨ann_ann m k, ann_cre m k h⟩

lemma swap_cre {m k : Λ × Fin 2} (h : m ≠ k) : Swap 1 (star (ann m)) (ann k) ∧ Swap 1 (star (ann m)) (star (ann k)) := by
  refine ⟨(swap_ann h.symm).2.symm, ?_⟩
  --> ⊢ Swap 1 (star (ann m)) (star (ann k))
  simp only [Swap, pow_one, neg_smul, one_smul]
  --> ⊢ star (ann m) * star (ann k) = -(star (ann k) * star (ann m))
  rw [← star_mul, ann_ann, star_neg, star_mul]

noncomputable def siteOp (v : Λ) (x : ℕ) : Operator Λ := onSite (ann (v, 0)) (ann (v, 1)) (mat x)

lemma siteOp_eq (hF : Facts) (v : Λ) :
    siteOp v 0 = 1 ∧ siteOp v 6 = ann (v, 1) * ann (v, 0) ∧ siteOp v 8 = ann (v, 0) ∧ siteOp v 9 = ann (v, 1) := by
  obtain ⟨-, -, t0, t6, t8, t9, -⟩ := (isSite v).table
  --> t0 : (onSite (ann (v, 0)) (ann (v, 1)) fun i j => if i = j then 1 else 0) = 1
  --> t6 : (onSite (ann (v, 0)) (ann (v, 1)) fun i j => if i = 0 ∧ j = 3 then 1 else 0) = ann (v, 1) * ann (v, 0)
  --> t8 : (onSite (ann (v, 0)) (ann (v, 1)) fun i j => if i = 0 ∧ j = 1 ∨ i = 2 ∧ j = 3 then 1 else 0) = ann (v, 0)
  --> t9 : (onSite (ann (v, 0)) (ann (v, 1)) fun i j => if i = 0 ∧ j = 2 then 1 else if i = 1 ∧ j = 3 then -1 else 0) = ann (v, 1)
  exact ⟨(onSite_congr fun i hi j hj => (hF.1 i hi j hj).1).trans t0, (onSite_congr fun i hi j hj => (hF.1 i hi j hj).2.1).trans t6,
    (onSite_congr fun i hi j hj => (hF.1 i hi j hj).2.2.1).trans t8, (onSite_congr fun i hi j hj => (hF.1 i hi j hj).2.2.2).trans t9⟩

noncomputable def meanOf (ψ : Finset (Λ × Fin 2) → ℝ) : Operator Λ →ₗ[ℝ] ℝ where
  toFun A := mean A ψ
  map_add' A B := by simp [mean, Matrix.add_mulVec]
  map_smul' c A := by simp [mean, Matrix.smul_mulVec]

lemma star_eq (A : Operator Λ) : star A = Aᵀ := rfl

lemma expect_star (ψ) (A : Operator Λ) : meanOf ψ (star A) = meanOf ψ A := by
  change ψ ⬝ᵥ Aᵀ *ᵥ ψ = ψ ⬝ᵥ A *ᵥ ψ
  rw [Matrix.dotProduct_mulVec, Matrix.vecMul_transpose, dotProduct_comm]

lemma expect_pos (ψ) (A : Operator Λ) : 0 ≤ meanOf ψ (star A * A) := by
  change 0 ≤ ψ ⬝ᵥ (Aᵀ * A) *ᵥ ψ
  rw [← Matrix.mulVec_mulVec, Matrix.dotProduct_mulVec, Matrix.vecMul_transpose]
  --> ⊢ 0 ≤ A *ᵥ ψ ⬝ᵥ A *ᵥ ψ
  exact sum_nonneg fun _ _ => mul_self_nonneg _

lemma expect_one {N ψ} (h : IsState (Λ := Λ) N ψ) : meanOf ψ 1 = 1 := by
  change ψ ⬝ᵥ (1 : Operator Λ) *ᵥ ψ = 1
  simpa [dotProduct, sq] using h.2

lemma expect_number {N ψ} (h : IsState (Λ := Λ) N ψ) : ∑ m : Λ × Fin 2, meanOf ψ (star (ann m) * ann m) = N := by
  have e : ∀ m : Λ × Fin 2, star (ann m) * ann m = Matrix.diagonal fun s => if m ∈ s then 1 else 0 := fun m => by
    --> m : Λ × Fin 2  ⊢ star (ann m) * ann m = Matrix.diagonal fun s => if m ∈ s then 1 else 0
    ext s t
    --> s t : Finset (Λ × Fin 2)
    --> ⊢ (star (ann m) * ann m) s t = Matrix.diagonal (fun s => if m ∈ s then 1 else 0) s t
    by_cases hm : m ∈ s <;> simp [cre_mul, ann_apply, Matrix.diagonal_apply, hm, sgn_erase, eq_comm (a := t), (by simpa using sgn_sq m s 1 : sgn m s * sgn m s = 1)]
  simp only [e, meanOf, LinearMap.coe_mk, AddHom.coe_mk, mean, dotProduct, Matrix.mulVec_diagonal]
  --> ⊢ ∑ m, ∑ x, ψ x * ((if m ∈ x then 1 else 0) * ψ x) = ↑N
  rw [sum_comm, ← mul_one (N : ℝ)]
  --> ⊢ ∑ y, ∑ x, ψ y * ((if x ∈ y then 1 else 0) * ψ y) = ↑N * 1
  conv_rhs => rw [← h.2, mul_sum]
  --> ⊢ ∑ y, ∑ x, ψ y * ((if x ∈ y then 1 else 0) * ψ y) = ∑ i, ↑N * ψ i ^ 2
  refine sum_congr rfl fun s _ => ?_
  --> s : Finset (Λ × Fin 2);  x✝ : s ∈ univ  ⊢ ∑ x, ψ s * ((if x ∈ s then 1 else 0) * ψ s) = ↑N * ψ s ^ 2
  by_cases hs : s.card = N
  --> hs : #s = N
  · simp [hs, sq]
  --> hs : ¬#s = N
  · simp [h.1 s hs]

/-- The number of electrons. -/
noncomputable def electrons : Operator Λ := Matrix.diagonal fun s => s.card

lemma electrons_commute (m k : Λ × Fin 2) : Commute electrons (star (ann m) * ann k) := by
  ext s t
  --> s t : Finset (Λ × Fin 2)
  --> ⊢ (electrons * (star (ann m) * ann k)) s t = (star (ann m) * ann k * electrons) s t
  rw [electrons, Matrix.diagonal_mul, Matrix.mul_diagonal, cre_mul, ann_apply]
  --> ⊢ (↑(#s) * if m ∈ s then sgn m s * if k ∉ s.erase m ∧ t = insert k (s.erase m) then sgn k (s.erase m) else 0 else 0) = (if m ∈ s then sgn m s * if k ∉ s.erase m ∧ t = insert k (s.erase m) then sgn k (s.erase m) else 0 else 0) * ↑(#t)
  split_ifs with h1 h2
  --> h1 : m ∈ s;  h2 : k ∉ s.erase m ∧ t = insert k (s.erase m)
  --> ⊢ ↑(#s) * (sgn m s * sgn k (s.erase m)) = sgn m s * sgn k (s.erase m) * ↑(#t)
  · rw [h2.2, card_insert_of_notMem h2.1, card_erase_add_one h1, mul_comm]
  --> h1 : m ∈ s;  h2 : ¬(k ∉ s.erase m ∧ t = insert k (s.erase m))
  --> ⊢ ↑(#s) * (sgn m s * 0) = sgn m s * 0 * ↑(#t)
  all_goals simp

/-- Among the states of `N` electrons, one of least energy is an eigenvector. -/
lemma exists_ground (H : Operator Λ) (hH : star H = H) (hN : Commute electrons H) {N ψ} (hψ : IsState (Λ := Λ) N ψ) :
    ∃ φ, IsState N φ ∧ meanOf φ H ≤ meanOf ψ H ∧ ∀ V, meanOf φ ((star V - V) * H) = 0 := by
  have closed : IsClosed {φ | IsState (Λ := Λ) N φ} := by
    simp only [IsState, Set.ofPred_and, Set.ofPred_forall]
    --> ⊢ IsClosed ((⋂ i, ⋂ (_ : #i ≠ N), {x | x i = 0}) ∩ {a | ∑ s, a s ^ 2 = 1})
    exact (isClosed_iInter fun s => isClosed_iInter fun _ => isClosed_eq (by fun_prop) (by fun_prop)).inter (isClosed_eq (by fun_prop) (by fun_prop))
  have compact := (isCompact_closedBall (0 : Finset (Λ × Fin 2) → ℝ) 1).of_isClosed_subset closed fun φ h => by
    --> φ : Finset (Λ × Fin 2) → ℝ;  h : φ ∈ {φ | IsState N φ}  ⊢ φ ∈ Metric.closedBall 0 1
    rw [mem_closedBall_zero_iff, pi_norm_le_iff_of_nonneg zero_le_one]
    --> ⊢ ∀ (i : Finset (Λ × Fin 2)), ‖φ i‖ ≤ 1
    exact fun s => (sq_le_one_iff_abs_le_one _).1 ((single_le_sum (fun s _ => sq_nonneg (φ s)) (mem_univ s)).trans h.2.le)
  --> compact : IsCompact {φ | IsState N φ}
  obtain ⟨φ, hφ, hmin⟩ := compact.exists_isMinOn ⟨ψ, hψ⟩ (f := fun φ => φ ⬝ᵥ H *ᵥ φ) (Continuous.continuousOn (by fun_prop))
  --> φ : Finset (Λ × Fin 2) → ℝ;  hφ : φ ∈ {φ | IsState N φ}
  --> hmin : IsMinOn (fun φ => φ ⬝ᵥ H *ᵥ φ) {φ | IsState N φ} φ
  refine ⟨φ, hφ, hmin hψ, ?_⟩
  --> ⊢ ∀ (V : Operator Λ), (meanOf φ) ((star V - V) * H) = 0
  obtain ⟨e, he⟩ : ∃ e, φ ⬝ᵥ H *ᵥ φ = e := ⟨_, rfl⟩
  have least : ∀ v : Finset (Λ × Fin 2) → ℝ, (∀ s, s.card ≠ N → v s = 0) → e * (v ⬝ᵥ v) ≤ v ⬝ᵥ H *ᵥ v := fun v hv => by
    --> v : Finset (Λ × Fin 2) → ℝ;  hv : ∀ (s : Finset (Λ × Fin 2)), #s ≠ N → v s = 0
    --> ⊢ e * v ⬝ᵥ v ≤ v ⬝ᵥ H *ᵥ v
    rcases (show 0 ≤ v ⬝ᵥ v from sum_nonneg fun _ _ => mul_self_nonneg _).eq_or_lt with h | h
    --> h : 0 = v ⬝ᵥ v
    · simp [dotProduct_self_eq_zero.1 h.symm]
    --> h : 0 < v ⬝ᵥ v
    have hc : (√(v ⬝ᵥ v))⁻¹ * (√(v ⬝ᵥ v))⁻¹ = (v ⬝ᵥ v)⁻¹ := by rw [← mul_inv, Real.mul_self_sqrt h.le]
    generalize (√(v ⬝ᵥ v))⁻¹ = c at hc
    --> c : ℝ;  hc : c * c = (v ⬝ᵥ v)⁻¹
    have h1 : (c • v) ⬝ᵥ (c • v) = 1 := by rw [smul_dotProduct, dotProduct_smul, smul_smul, hc, smul_eq_mul, inv_mul_cancel₀ h.ne']
    have : φ ⬝ᵥ H *ᵥ φ ≤ (c • v) ⬝ᵥ H *ᵥ (c • v) := hmin (show IsState N (c • v) from ⟨fun s hs => by simp [hv s hs], by simp only [sq]; /-> ⊢ ∑ x, (c • v) x * (c • v) x = 1 -/ exact h1⟩)
    rwa [he, Matrix.mulVec_smul, smul_dotProduct, dotProduct_smul, smul_smul, hc, smul_eq_mul, le_inv_mul_iff₀' h] at this
  obtain ⟨r, hr⟩ : ∃ r, H *ᵥ φ = e • φ + r := ⟨H *ᵥ φ - e • φ, by simp⟩
  have sector : ∀ s, s.card ≠ N → r s = 0 := fun s hs => by
    --> s : Finset (Λ × Fin 2);  hs : #s ≠ N  ⊢ r s = 0
    have h1 : electrons *ᵥ φ = (N : ℝ) • φ := funext fun t => by
      --> t : Finset (Λ × Fin 2)  ⊢ (electrons *ᵥ φ) t = (↑N • φ) t
      by_cases ht : t.card = N
      --> ht : #t = N
      · simp [electrons, Matrix.mulVec_diagonal, ht]
      --> ht : ¬#t = N
      · simp [electrons, Matrix.mulVec_diagonal, hφ.1 t ht]
    have h2 := congrArg (fun A => (A *ᵥ φ) s) hN.eq
    --> h2 : ((electrons * H) *ᵥ φ) s = ((H * electrons) *ᵥ φ) s
    simp only [← Matrix.mulVec_mulVec, h1, Matrix.mulVec_smul, hr] at h2
    --> h2 : (electrons *ᵥ (e • φ + r)) s = (↑N • (e • φ + r)) s
    simpa [electrons, Matrix.mulVec_diagonal, hφ.1 s hs, hs] using h2
  have h1 : φ ⬝ᵥ φ = 1 := by simpa only [sq, dotProduct] using hφ.2
  have h2 : φ ⬝ᵥ H *ᵥ r = r ⬝ᵥ H *ᵥ φ := by
    conv_lhs => rw [← hH, star_eq, Matrix.dotProduct_mulVec, Matrix.vecMul_transpose, dotProduct_comm]
  have h3 : r ⬝ᵥ H *ᵥ φ = e * (r ⬝ᵥ φ) + r ⬝ᵥ r := by simp [hr]
  have := discrim_le_zero (a := r ⬝ᵥ H *ᵥ r - e * (r ⬝ᵥ r)) (b := 2 * (r ⬝ᵥ r)) (c := 0) fun t => by
    --> t : ℝ  ⊢ 0 ≤ (r ⬝ᵥ H *ᵥ r - e * r ⬝ᵥ r) * (t * t) + 2 * r ⬝ᵥ r * t + 0
    have := least (φ + t • r) fun s hs => by simp [hφ.1 s hs, sector s hs]
    --> this : e * (φ + t • r) ⬝ᵥ (φ + t • r) ≤ (φ + t • r) ⬝ᵥ H *ᵥ (φ + t • r)
    simp only [Matrix.mulVec_add, Matrix.mulVec_smul, add_dotProduct, dotProduct_add, smul_dotProduct, dotProduct_smul, smul_eq_mul,
      h1, h2, h3, he, dotProduct_comm φ r] at this
    --> this : e * (1 + t * r ⬝ᵥ φ + t * (r ⬝ᵥ φ + t * r ⬝ᵥ r)) ≤ e + t * (e * r ⬝ᵥ φ + r ⬝ᵥ r) + t * (e * r ⬝ᵥ φ + r ⬝ᵥ r + t * r ⬝ᵥ H *ᵥ r)
    linarith
  --> this : discrim (r ⬝ᵥ H *ᵥ r - e * r ⬝ᵥ r) (2 * r ⬝ᵥ r) 0 ≤ 0
  have r0 : r = 0 := dotProduct_self_eq_zero.1 (by rw [discrim] at this; /-> this : (2 * r ⬝ᵥ r) ^ 2 - 4 * (r ⬝ᵥ H *ᵥ r - e * r ⬝ᵥ r) * 0 ≤ 0  ⊢ r ⬝ᵥ r = 0 -/ nlinarith)
  intro V
  --> V : Operator Λ
  change φ ⬝ᵥ ((star V - V) * H) *ᵥ φ = 0
  rw [← Matrix.mulVec_mulVec, hr, r0, add_zero, Matrix.mulVec_smul, dotProduct_smul]
  --> ⊢ e • (φ ⬝ᵥ (star V - V) *ᵥ φ) = 0
  change e • meanOf φ (star V - V) = 0
  rw [map_sub, expect_star, sub_self, smul_zero]
end Fermions
end Hub


/-! ## Averaging over the positions and orientations of the window -/
namespace Hub
open Finset Numerics

def rotate (g : ℕ) (z : ℤ × ℤ) : ℤ × ℤ :=
  ((if g % 2 = 0 then 1 else -1) * (if g < 4 then z.1 else z.2), (if g % 4 < 2 then 1 else -1) * (if g < 4 then z.2 else z.1))

def coords (s : ℕ) : ℤ × ℤ := ((s % 16 : ℕ), (s / 16 : ℕ))

lemma rotate_add (g : ℕ) (z w : ℤ × ℤ) : rotate g (z + w) = rotate g z + rotate g w := by
  unfold rotate; /-> ⊢ ((if g % 2 = 0 then 1 else -1) * if g < 4 then (z + w).1 else (z + w).2, (if g % 4 < 2 then 1 else -1) * if g < 4 then (z + w).2 else (z + w).1) = ((if g % 2 = 0 then 1 else -1) * if g < 4 then z.1 else z.2, (if g % 4 < 2 then 1 else -1) * if g < 4 then z.2 else z.1) + ((if g % 2 = 0 then 1 else -1) * if g < 4 then w.1 else w.2, (if g % 4 < 2 then 1 else -1) * if g < 4 then w.2 else w.1) -/ split_ifs <;> simp only [Prod.mk_add_mk, Prod.fst_add, Prod.snd_add, mul_add]

lemma rotate_rotate {g h : ℕ} (hg : g < 8) (hh : h < 8) (z : ℤ × ℤ) : rotate g (rotate h z) = rotate (gmul g h % 8) z := by
  interval_cases g <;> interval_cases h <;> simp [rotate, gmul]

lemma coords_act : ∀ h < 8, ∀ s < 256, coords (act h s) = rotate h (coords s) + coords (act h 0) := by decide +kernel

lemma sum_gmul' (h : ℕ) (hh : h < 8) (f : ℕ → ℝ) : ∑ g ∈ range 8, f g = ∑ g ∈ range 8, f (gmul g h) := by
  interval_cases h <;> simp [sum_range_succ, gmul] <;> ring

section
variable {Λ : Type} [Fintype Λ] [LinearOrder Λ] [AddCommGroup Λ] (π : ℤ × ℤ →+ Λ) (ψ : Finset (Λ × Fin 2) → ℝ)

noncomputable def field (s x : ℕ) : ℕ × Λ → Operator Λ := fun i => siteOp (i.2 + π (rotate (i.1 % 8) (coords s))) x

noncomputable def average : (ℕ × Λ → Operator Λ) →ₗ[ℝ] ℝ where
  toFun A := ∑ g ∈ range 8, ∑ v, meanOf ψ (A (g, v))
  map_add' A B := by simp [sum_add_distrib]
  map_smul' c A := by simp [mul_sum]

lemma average_apply (A) : average ψ A = ∑ g ∈ range 8, ∑ v, meanOf ψ (A (g, v)) := rfl

lemma symmetric (h : ℕ) (hh : h < 8) (d : ℤ × ℤ) : ∃ φ : (ℕ × Λ → Operator Λ) →⋆ₐ[ℝ] (ℕ × Λ → Operator Λ),
    (∀ A, average ψ (φ A) = average ψ A) ∧ ∀ s t x, coords t = rotate h (coords s) + d → φ (field π s x) = field π t x := by
  refine ⟨{ toFun := fun A i => A (gmul (i.1 % 8) h, i.2 + π (rotate (i.1 % 8) d)), map_one' := rfl, map_mul' := fun _ _ => rfl, map_zero' := rfl,
            map_add' := fun _ _ => rfl, commutes' := fun _ => rfl, map_star' := fun _ => rfl }, fun A => ?_, fun s t x e => ?_⟩
  --> A : ℕ × Λ → Operator Λ
  --> ⊢ (average ψ) ({ toFun := fun A i => A (gmul (i.1 % 8) h, i.2 + π (rotate (i.1 % 8) d)), map_one' := ⋯, map_mul' := ⋯, map_zero' := ⋯, map_add' := ⋯, commutes' := ⋯, map_star' := ⋯ } A) = (average ψ) A
  · rw [eq_comm, average_apply, sum_gmul' h hh]
    --> ⊢ ∑ g ∈ range 8, ∑ v, (meanOf ψ) (A (gmul g h, v)) = …
    refine sum_congr rfl fun g hg => Eq.trans ?_ (Equiv.sum_comp (Equiv.addRight (π (rotate (g % 8) d))) fun v => meanOf ψ (A (gmul (g % 8) h, v))).symm
    --> g : ℕ;  hg : g ∈ range 8
    --> ⊢ ∑ v, (meanOf ψ) (A (gmul g h, v)) = ∑ i, (meanOf ψ) (A (gmul (g % 8) h, i))
    rw [Nat.mod_eq_of_lt (mem_range.1 hg)]
  --> s t x : ℕ;  e : coords t = rotate h (coords s) + d
  --> ⊢ { toFun := fun A i => A (gmul (i.1 % 8) h, i.2 + π (rotate (i.1 % 8) d)), map_one' := ⋯, map_mul' := ⋯, map_zero' := ⋯, map_add' := ⋯, commutes' := ⋯, map_star' := ⋯ } (field π s x) = field π t x
  · funext i
    --> i : ℕ × Λ  ⊢ … (field π s x) i = field π t x i
    change siteOp (i.2 + π (rotate (i.1 % 8) d) + π (rotate (gmul (i.1 % 8) h % 8) (coords s))) x = siteOp _ x
    --> ⊢ siteOp (i.2 + π (rotate (i.1 % 8) d) + π (rotate (gmul (i.1 % 8) h % 8) (coords s))) x = siteOp (i.2 + π (rotate (i.1 % 8) (coords t))) x
    rw [e, rotate_add, rotate_rotate (by omega) hh, map_add, add_assoc, add_comm (π _)]

noncomputable def model (hF : Facts) (hπ : ∀ z : ℤ × ℤ, |z.1| < 16 → |z.2| < 16 → π z = 0 → z = 0) : Model (ℕ × Λ → Operator Λ) where
  E := field π
  ω := average ψ
  pos A := by rw [average_apply]; /-> ⊢ 0 ≤ ∑ g ∈ range 8, ∑ v, (meanOf ψ) ((star A * A) (g, v)) -/ exact sum_nonneg fun g _ => sum_nonneg fun v _ => expect_pos ψ (A (g, v))
  real A := by rw [average_apply, average_apply]; /-> ⊢ ∑ g ∈ range 8, ∑ v, (meanOf ψ) (star A (g, v)) = ∑ g ∈ range 8, ∑ v, (meanOf ψ) (A (g, v)) -/ exact sum_congr rfl fun g _ => sum_congr rfl fun v _ => expect_star ψ (A (g, v))
  one s := funext fun _ => (siteOp_eq hF _).1
  adjoint s x hx := funext fun _ => (onSite_star _).trans (onSite_congr fun i hi j hj => (hF.2.2.2.1 x hx i hi j hj).1.symm)
  mul s x hx y hy := by
    --> ⊢ star (field π s x) * field π s y = ∑ d ∈ range (nres (kindof x) (kindof y)), coef x y d • field π s (res x y d)
    funext i
    --> i : ℕ × Λ
    --> ⊢ (star (field π s x) * field π s y) i = (∑ d ∈ range (nres (kindof x) (kindof y)), coef x y d • field π s (res x y d)) i
    simp only [Pi.mul_apply, Pi.star_apply, Finset.sum_apply, Pi.smul_apply, field, siteOp]
    --> ⊢ star (onSite (ann (i.2 + π (rotate (i.1 % 8) (coords s)), 0)) (ann (i.2 + π (rotate (i.1 % 8) (coords s)), 1)) (mat x)) * onSite (ann (i.2 + π (rotate (i.1 % 8) (coords s)), 0)) (ann (i.2 + π (rotate (i.1 % 8) (coords s)), 1)) (mat y) = ∑ c ∈ range (nres (kindof x) (kindof y)), coef x y c • onSite (ann (i.2 + π (rotate (i.1 % 8) (coords s)), 0)) (ann (i.2 + π (rotate (i.1 % 8) (coords s)), 1)) (mat (res x y c))
    rw [onSite_star, (isSite _).mul, onSite_sum]
    --> ⊢ (onSite … … fun i j => ∑ k ∈ range 4, mat x k i * mat y k j) = onSite … … fun i j => ∑ d ∈ range (nres (kindof x) (kindof y)), coef x y d * mat (res x y d) i j
    exact onSite_congr (hF.2.2.2.2.2.1 x hx y hy)
  comm s hs t ht hst x hx y hy := by
    --> ⊢ Swap (odd (kindof x) * odd (kindof y)) (field π s x) (field π t y)
    funext i
    --> i : ℕ × Λ
    --> ⊢ (field π s x * field π t y) i = ((-1) ^ (odd (kindof x) * odd (kindof y)) • (field π t y * field π s x)) i
    have hne : i.2 + π (rotate (i.1 % 8) (coords t)) ≠ i.2 + π (rotate (i.1 % 8) (coords s)) := fun e => by
      --> e : i.2 + π (rotate (i.1 % 8) (coords t)) = i.2 + π (rotate (i.1 % 8) (coords s))  ⊢ False
      have := hπ (rotate (i.1 % 8) (coords t) - rotate (i.1 % 8) (coords s))
      --> this : |(rotate (i.1 % 8) (coords t) - rotate (i.1 % 8) (coords s)).1| < 16 → |(rotate (i.1 % 8) (coords t) - rotate (i.1 % 8) (coords s)).2| < 16 → π (rotate (i.1 % 8) (coords t) - rotate (i.1 % 8) (coords s)) = 0 → rotate (i.1 % 8) (coords t) - rotate (i.1 % 8) (coords s) = 0
      rw [map_sub, add_left_cancel e, sub_self] at this
      --> this : … → … → 0 = 0 → …
      simp only [rotate, coords, Prod.mk_sub_mk, Prod.mk_eq_zero, abs_lt, true_imp_iff] at this
      split_ifs at this <;> omega
    have px := fun i hi j hj => (hF.2.2.2.1 x hx i hi j hj).2.1
    --> px : ∀ i < 4, ∀ j < 4, ((i + 1) / 2 + (j + 1) / 2) % 2 = odd (kindof x) ∨ mat x i j = 0
    have h : ∀ σ : Fin 2, Swap (1 * odd (kindof x)) (field π s x i) (ann (i.2 + π (rotate (i.1 % 8) (coords t)), σ)) ∧
        Swap (1 * odd (kindof x)) (field π s x i) (star (ann (i.2 + π (rotate (i.1 % 8) (coords t)), σ))) := fun σ =>
      have n : ∀ τ : Fin 2, (i.2 + π (rotate (i.1 % 8) (coords t)), σ) ≠ (i.2 + π (rotate (i.1 % 8) (coords s)), τ) := fun _ e => hne (congrArg Prod.fst e)
      ⟨(onSite_swap px (swap_ann (n 0)) (swap_ann (n 1))).symm, (onSite_swap px (swap_cre (n 0)) (swap_cre (n 1))).symm⟩
    rw [one_mul] at h
    --> h : ∀ (σ : Fin 2), Swap (odd (kindof x)) (field π s x i) … ∧ Swap (odd (kindof x)) (field π s x i) …
    exact onSite_swap (fun i hi j hj => (hF.2.2.2.1 y hy i hi j hj).2.1) (h 0) (h 1)
  norm s x hx := by
    --> ⊢ ∃ D, star (field π s x) * field π s x + star D * D = 1
    let D : ℕ → ℕ → ℝ := fun i j => if i = j then √(1 - ∑ k ∈ range 4, mat x k j * mat x k j) else 0
    refine ⟨fun i => onSite (ann (i.2 + π (rotate (i.1 % 8) (coords s)), 0)) (ann (i.2 + π (rotate (i.1 % 8) (coords s)), 1)) D, funext fun i => ?_⟩
    --> i : ℕ × Λ
    --> ⊢ (star (field π s x) * field π s x + (star fun i => onSite (ann (i.2 + π (rotate (i.1 % 8) (coords s)), 0)) (ann (i.2 + π (rotate (i.1 % 8) (coords s)), 1)) D) * fun i => onSite (ann (i.2 + π (rotate (i.1 % 8) (coords s)), 0)) (ann (i.2 + π (rotate (i.1 % 8) (coords s)), 1)) D) i = 1 i
    simp only [Pi.mul_apply, Pi.star_apply, Pi.add_apply, Pi.one_apply, field, siteOp]
    --> ⊢ star (onSite … … (mat x)) * onSite … … (mat x) + star (onSite (ann (i.2 + π (rotate (i.1 % 8) (coords s)), 0)) (ann (i.2 + π (rotate (i.1 % 8) (coords s)), 1)) D) * onSite (ann (i.2 + π (rotate (i.1 % 8) (coords s)), 0)) (ann (i.2 + π (rotate (i.1 % 8) (coords s)), 1)) D = 1
    generalize i.2 + π _ = v
    --> v : Λ
    --> ⊢ star (onSite (ann (v, 0)) (ann (v, 1)) (mat x)) * onSite (ann (v, 0)) (ann (v, 1)) (mat x) + star (onSite (ann (v, 0)) (ann (v, 1)) D) * onSite (ann (v, 0)) (ann (v, 1)) D = 1
    rw [onSite_star, onSite_star, (isSite _).mul, (isSite _).mul, ← (isSite v).table.2.2.1]
    --> ⊢ ((onSite (ann (v, 0)) (ann (v, 1)) fun i j => ∑ k ∈ range 4, mat x k i * mat x k j) + onSite (ann (v, 0)) (ann (v, 1)) fun i j => ∑ k ∈ range 4, D k i * D k j) = onSite (ann (v, 0)) (ann (v, 1)) fun i j => if i = j then 1 else 0
    simp only [onSite, ← add_smul, ← sum_add_distrib (M := Operator Λ)]
    --> ⊢ ∑ x_1 ∈ range 4, ∑ x_2 ∈ range 4, (∑ k ∈ range 4, mat x k x_1 * mat x k x_2 + ∑ k ∈ range 4, D k x_1 * D k x_2) • (star (lowering (ann (v, 0)) (ann (v, 1)) x_1) * lowering (ann (v, 0)) (ann (v, 1)) x_2) = ∑ x ∈ range 4, ∑ x_1 ∈ range 4, (if x = x_1 then 1 else 0) • (star (lowering (ann (v, 0)) (ann (v, 1)) x) * lowering (ann (v, 0)) (ann (v, 1)) x_1)
    refine sum_congr rfl fun i hi => sum_congr rfl fun j hj => ?_
    --> i : ℕ;  hi : i ∈ range 4;  j : ℕ;  hj : j ∈ range 4
    --> ⊢ (∑ k ∈ range 4, mat x k i * mat x k j + ∑ k ∈ range 4, D k i * D k j) • (star (lowering (ann (v, 0)) (ann (v, 1)) i) * lowering (ann (v, 0)) (ann (v, 1)) j) = (if i = j then 1 else 0) • (star (lowering (ann (v, 0)) (ann (v, 1)) i) * lowering (ann (v, 0)) (ann (v, 1)) j)
    rw [mem_range] at hi hj
    --> hi : i < 4;  hj : j < 4
    obtain ⟨-, -, h1, h2⟩ := hF.2.2.2.1 x hx i hi j hj
    --> h1 : i = j ∨ ∑ k ∈ range 4, mat x k i * mat x k j = 0;  h2 : ∑ k ∈ range 4, mat x k i * mat x k j ≤ 1
    congr 1
    --> ⊢ ∑ k ∈ range 4, mat x k i * mat x k j + ∑ k ∈ range 4, D k i * D k j = if i = j then 1 else 0
    by_cases e : i = j
    --> e : i = j
    · subst e; /-> hj : i < 4;  h1 : i = i ∨ ∑ k ∈ range 4, mat x k i * mat x k i = 0;  h2 : ∑ k ∈ range 4, mat x k i * mat x k i ≤ 1  ⊢ ∑ k ∈ range 4, mat x k i * mat x k i + ∑ k ∈ range 4, D k i * D k i = if i = i then 1 else 0 -/ simp [D, hi, Real.mul_self_sqrt (sub_nonneg.2 h2)]
    --> e : ¬i = j
    · simp [D, e, Ne.symm e, h1.resolve_left e]
  rot h hh := (symmetric π ψ h hh (coords (act h 0))).imp fun φ e => ⟨e.1, fun s hs x => e.2 _ _ _ (coords_act h hh s hs)⟩
  shift dx dy := (symmetric π ψ 0 (by norm_num) (dx, dy)).imp fun φ e => ⟨e.1, fun s t x h1 h2 => e.2 _ _ _ (by rw [coords, h1, h2]; /-> ⊢ (↑(s % 16 + dx), ↑(s / 16 + dy)) = rotate 0 (coords s) + (↑dx, ↑dy) -/ simp [rotate, coords])⟩
  hcomp := hF.2.1
  hadj := hF.2.2.1
  hres := hF.2.2.2.2.1

noncomputable def transfer (d : ℤ × ℤ) : ℝ := ∑ v : Λ, ∑ σ, meanOf ψ (star (ann (v + π d, σ)) * ann (v, σ))

lemma transfer_neg (d : ℤ × ℤ) : transfer π ψ (-d) = transfer π ψ d := by
  rw [transfer, ← Equiv.sum_comp (Equiv.addRight (π d))]
  --> ⊢ ∑ i, ∑ σ, (meanOf ψ) (star (ann ((Equiv.addRight (π d)) i + π (-d), σ)) * ann ((Equiv.addRight (π d)) i, σ)) = transfer π ψ d
  refine sum_congr rfl fun v _ => sum_congr rfl fun σ _ => ?_
  --> v : Λ;  x✝¹ : v ∈ univ;  σ : Fin 2;  x✝ : σ ∈ univ
  --> ⊢ (meanOf ψ) (star (ann ((Equiv.addRight (π d)) v + π (-d), σ)) * ann ((Equiv.addRight (π d)) v, σ)) = (meanOf ψ) (star (ann (v + π d, σ)) * ann (v, σ))
  rw [← expect_star]; /-> ⊢ (meanOf ψ) (star …) = … -/ simp

lemma sum_hop (d : ℤ × ℤ) : ∑ v : Λ, meanOf ψ (hop v (v + π d)) = 2 * transfer π ψ d := by
  simp only [transfer, hop, map_sum, mul_sum, map_add, two_mul (meanOf ψ _)]
  --> ⊢ ∑ v, ∑ x, ((meanOf ψ) ((annihilate (v + π d) x)ᵀ * annihilate v x) + (meanOf ψ) ((annihilate v x)ᵀ * annihilate (v + π d) x)) = ∑ x, ∑ x_1, ((meanOf ψ) (star (ann (x + π d, x_1)) * ann (x, x_1)) + (meanOf ψ) (star (ann (x + π d, x_1)) * ann (x, x_1)))
  refine sum_congr rfl fun v _ => sum_congr rfl fun σ _ => ?_
  --> v : Λ;  x✝¹ : v ∈ univ;  σ : Fin 2;  x✝ : σ ∈ univ
  --> ⊢ (meanOf ψ) ((annihilate (v + π d) σ)ᵀ * annihilate v σ) + (meanOf ψ) ((annihilate v σ)ᵀ * annihilate (v + π d) σ) = (meanOf ψ) (star (ann (v + π d, σ)) * ann (v, σ)) + (meanOf ψ) (star (ann (v + π d, σ)) * ann (v, σ))
  congr 1
  --> ⊢ (meanOf ψ) ((annihilate v σ)ᵀ * annihilate (v + π d) σ) = (meanOf ψ) (star (ann (v + π d, σ)) * ann (v, σ))
  rw [← expect_star, star_mul]; /-> ⊢ (meanOf ψ) (star (annihilate (v + π d) σ) * star (annihilate v σ)ᵀ) = … -/ rfl

noncomputable def ham : Operator Λ :=
  ∑ x : Λ, (coupling • (number x 0 * number x 1) - (hop x (x + π (1, 0)) + hop x (x + π (0, 1))) -
    diagonal • (hop x (x + π (1, 1)) + hop x (x + π (1, -1))))

lemma hop_eq (u w : Λ) : hop u w = ∑ σ, (star (ann (w, σ)) * ann (u, σ) + star (ann (u, σ)) * ann (w, σ)) := rfl
lemma hop_symm (u w : Λ) : hop u w = hop w u := sum_congr rfl fun _ _ => add_comm _ _
lemma hop_star (u w : Λ) : star (hop u w) = hop u w := by
  conv_rhs => rw [hop_symm]
  --> ⊢ star (hop u w) = hop w u
  simp only [hop_eq, star_sum, star_add, star_mul, star_star]

lemma pair_eq (v : Λ) : star (ann (v, 1) * ann (v, 0)) * (ann (v, 1) * ann (v, 0)) = number v 0 * number v 1 := (isSite v).table.2.2.2.2.2.2
lemma pair_star (v : Λ) : star (number v 0 * number v 1) = number v 0 * number v 1 := by rw [← pair_eq, star_mul, star_star]

lemma ham_star : star (ham π) = ham π := by
  simp only [ham, star_sum, star_sub, star_add, star_smul, hop_star, pair_star, star_trivial (R := ℝ)]

lemma ham_commute : Commute electrons (ham π) :=
  have h : ∀ u w : Λ, Commute electrons (hop u w) := fun u w => by
    --> ⊢ Commute electrons (hop u w)
    rw [hop_eq]; /-> ⊢ Commute electrons (∑ σ, (star (ann (w, σ)) * ann (u, σ) + star (ann (u, σ)) * ann (w, σ))) -/ exact Commute.sum_right _ _ _ fun _ _ => (electrons_commute _ _).add_right (electrons_commute _ _)
  Commute.sum_right _ _ _ fun x _ => ((((electrons_commute (x, 0) (x, 0)).mul_right (electrons_commute (x, 1) (x, 1))).smul_right _).sub_right
    ((h _ _).add_right (h _ _))).sub_right (((h _ _).add_right (h _ _)).smul_right _)

def direction : ℕ → ℤ × ℤ
  | 0 => (1, 0) | 1 => (-1, 0) | 2 => (0, 1) | 3 => (0, -1) | 4 => (1, 1) | 5 => (-1, -1) | 6 => (1, -1) | _ => (-1, 1)

lemma coords_neighbour {s j : ℕ} (hs : Model.Inside s) (hj : j < 8) : neighbour s j < 256 ∧ coords (neighbour s j) = coords s + direction j := by
  obtain ⟨h1, h2, h3, h4⟩ := hs
  --> h1 : 0 < s % 16;  h2 : s % 16 < 15;  h3 : 16 ≤ s;  h4 : s < 240
  interval_cases j <;> simp [neighbour, coords, direction] <;> omega

/-- A functional that vanishes on the terms away from `P` sees only the terms that touch `P`. -/
lemma local_ham (f : Operator Λ →ₗ[ℝ] ℝ) (P : Finset Λ) (h1 : ∀ u ∉ P, f (number u 0 * number u 1) = 0)
    (h2 : ∀ u ∉ P, ∀ w ∉ P, f (hop u w) = 0) {g : ℕ} (hg : g < 8) :
    f (ham π) = ∑ u ∈ P, (coupling * f (number u 0 * number u 1) - ∑ j ∈ range 8, (if j < 4 then 1 else diagonal) *
      ((if u + π (rotate g (direction j)) ∉ P then 1 else 1 / 2) * f (hop u (u + π (rotate g (direction j)))))) := by
  obtain ⟨G, hG⟩ : ∃ G : ℤ × ℤ → ℝ, ∀ d, ∑ u ∈ P, (if u + π d ∉ P then 1 else 1 / 2) * f (hop u (u + π d)) = G d := ⟨_, fun _ => rfl⟩
  have e : ∀ d, ∑ u, f (hop u (u + π d)) = G d + G (-d) := fun d => by
    --> d : ℤ × ℤ  ⊢ ∑ u, f (hop u (u + π d)) = G d + G (-d)
    rw [← hG, ← hG, ← Fintype.sum_ite_mem P, ← Fintype.sum_ite_mem P]
    --> ⊢ ∑ u, f (hop u (u + π d)) = (∑ i, if i ∈ P then (if i + π d ∉ P then 1 else 1 / 2) * f (hop i (i + π d)) else 0) + ∑ i, if i ∈ P then (if i + π (-d) ∉ P then 1 else 1 / 2) * f (hop i (i + π (-d))) else 0
    conv_rhs => rhs; rw [← Equiv.sum_comp (Equiv.addRight (π d))]
    --> ⊢ ∑ u, f (hop u (u + π d)) = … + ∑ i, if (Equiv.addRight (π d)) i ∈ P then (if (Equiv.addRight (π d)) i + π (-d) ∉ P then 1 else 1 / 2) * f (hop ((Equiv.addRight (π d)) i) ((Equiv.addRight (π d)) i + π (-d))) else 0
    rw [← sum_add_distrib]
    --> ⊢ ∑ u, f (hop u (u + π d)) = ∑ x, ((if x ∈ P then (if x + π d ∉ P then 1 else 1 / 2) * f (hop x (x + π d)) else 0) + if (Equiv.addRight (π d)) x ∈ P then (if (Equiv.addRight (π d)) x + π (-d) ∉ P then 1 else 1 / 2) * f (hop ((Equiv.addRight (π d)) x) ((Equiv.addRight (π d)) x + π (-d))) else 0)
    refine sum_congr rfl fun u _ => ?_
    --> u : Λ;  x✝ : u ∈ univ
    --> ⊢ f (hop u (u + π d)) = (if u ∈ P then (if u + π d ∉ P then 1 else 1 / 2) * f (hop u (u + π d)) else 0) + if (Equiv.addRight (π d)) u ∈ P then (if (Equiv.addRight (π d)) u + π (-d) ∉ P then 1 else 1 / 2) * f (hop ((Equiv.addRight (π d)) u) ((Equiv.addRight (π d)) u + π (-d))) else 0
    by_cases a : u ∈ P <;> by_cases b : u + π d ∈ P <;> simp [a, b, hop_symm (u + π d) u, h2]
    --> a : u ∈ P;  b : u + π d ∈ P
    --> ⊢ f (hop u (u + π d)) = 2⁻¹ * f (hop u (u + π d)) + 2⁻¹ * f (hop u (u + π d))
    ring
  rw [sum_sub_distrib, sum_comm]
  --> ⊢ f (ham π) = ∑ x ∈ P, coupling * f (number x 0 * number x 1) - ∑ y ∈ range 8, ∑ x ∈ P, (if y < 4 then 1 else diagonal) * ((if x + π (rotate g (direction y)) ∉ P then 1 else 1 / 2) * f (hop x (x + π (rotate g (direction y)))))
  simp only [ham, map_sum, map_sub, map_add, map_smul, smul_eq_mul, sum_sub_distrib, ← mul_sum, sum_add_distrib, e, hG]
  --> ⊢ coupling * ∑ i, f (number i 0 * number i 1) - (G (1, 0) + G (-(1, 0)) + (G (0, 1) + G (-(0, 1)))) - diagonal * (G (1, 1) + G (-(1, 1)) + (G (1, -1) + G (-(1, -1)))) = coupling * ∑ i ∈ P, f (number i 0 * number i 1) - ∑ x ∈ range 8, (if x < 4 then 1 else diagonal) * G (rotate g (direction x))
  rw [sum_subset (subset_univ P) fun u _ => h1 u]
  --> ⊢ … = coupling * ∑ x, f (number x 0 * number x 1) - …
  interval_cases g <;> simp [sum_range_succ, rotate, direction] <;> ring

lemma stationary (hF : Facts) (hπ : ∀ z : ℤ × ℤ, |z.1| < 16 → |z.2| < 16 → π z = 0 → z = 0)
    (hψ : ∀ V, meanOf ψ ((star V - V) * ham π) = 0) : (model π ψ hF hπ).Stationary := by
  constructor
  --> ⊢ ∀ (s : ℕ), star ((model π ψ hF hπ).E s 6) * (model π ψ hF hπ).E s 6 = ∑ x ∈ range 3, double x • (model π ψ hF hπ).E s x
  · intro s; funext i
    --> s : ℕ;  i : ℕ × Λ
    --> ⊢ (star ((model π ψ hF hπ).E s 6) * (model π ψ hF hπ).E s 6) i = (∑ x ∈ range 3, double x • (model π ψ hF hπ).E s x) i
    simp only [model, Pi.mul_apply, Pi.star_apply, Finset.sum_apply, Pi.smul_apply, field, siteOp]
    --> ⊢ star (onSite (ann (i.2 + π (rotate (i.1 % 8) (coords s)), 0)) (ann (i.2 + π (rotate (i.1 % 8) (coords s)), 1)) (mat 6)) * onSite (ann (i.2 + π (rotate (i.1 % 8) (coords s)), 0)) (ann (i.2 + π (rotate (i.1 % 8) (coords s)), 1)) (mat 6) = ∑ c ∈ range 3, double c • onSite (ann (i.2 + π (rotate (i.1 % 8) (coords s)), 0)) (ann (i.2 + π (rotate (i.1 % 8) (coords s)), 1)) (mat c)
    rw [onSite_star, (isSite _).mul, onSite_sum]
    --> ⊢ (onSite … … fun i j => ∑ k ∈ range 4, mat 6 k i * mat 6 k j) = onSite … … fun i j => ∑ d ∈ range 3, double d * mat d i j
    exact onSite_congr hF.2.2.2.2.2.2.2.2.2.2.2.2.1
  intro s x k h
  --> s x : ℕ → ℕ;  k : ℕ;  h : ∀ l < k, x l < 16 ∧ Model.Inside (s l) ∧ ∀ i < l, s i ≠ s l
  --> ⊢ (model π ψ hF hπ).ω ((star ((model π ψ hF hπ).W s x k) - (model π ψ hF hπ).W s x k) * ∑ l ∈ range k, (coupling • (star ((model π ψ hF hπ).E (s l) 6) * (model π ψ hF hπ).E (s l) 6) - ∑ j ∈ range 8, (if j < 4 then 1 else diagonal) • (if ∀ i < k, s i ≠ neighbour (s l) j then 1 else 1 / 2) • ((model π ψ hF hπ).link (neighbour (s l) j) (s l) + (model π ψ hF hπ).link (s l) (neighbour (s l) j)))) = 0
  refine (average_apply ψ _).trans (sum_eq_zero fun g _ => sum_eq_zero fun v _ => ?_)
  --> g : ℕ;  x✝¹ : g ∈ range 8;  v : Λ;  x✝ : v ∈ univ  ⊢ (meanOf ψ) (… (g, v)) = 0
  obtain ⟨p, hp⟩ : ∃ p : ℕ → Λ, ∀ t, v + π (rotate (g % 8) (coords t)) = p t := ⟨_, fun _ => rfl⟩
  have inj : ∀ a < 256, ∀ b < 256, p a = p b → a = b := fun a ha b hb e => by
    --> a : ℕ;  ha : a < 256;  b : ℕ;  hb : b < 256;  e : p a = p b  ⊢ a = b
    have := hπ (rotate (g % 8) (coords a) - rotate (g % 8) (coords b))
    --> this : |(rotate (g % 8) (coords a) - rotate (g % 8) (coords b)).1| < 16 → |(rotate (g % 8) (coords a) - rotate (g % 8) (coords b)).2| < 16 → π (rotate (g % 8) (coords a) - rotate (g % 8) (coords b)) = 0 → rotate (g % 8) (coords a) - rotate (g % 8) (coords b) = 0
    rw [← hp, ← hp] at e
    --> e : v + π (rotate (g % 8) (coords a)) = v + π (rotate (g % 8) (coords b))
    rw [map_sub, add_left_cancel e, sub_self] at this
    --> this : … → … → 0 = 0 → …
    simp only [rotate, coords, Prod.mk_sub_mk, Prod.mk_eq_zero, abs_lt, true_imp_iff] at this
    split_ifs at this <;> omega
  have small : ∀ l < k, s l < 256 := fun l hl => by have := (h l hl).2.1.2.2.2; /-> l : ℕ;  hl : l < k;  this : s l < 240  ⊢ s l < 256 -/ omega
  have hV : ∀ n, (model π ψ hF hπ).W s x n (g, v) = oprod (fun l => siteOp (p (s l)) (x l)) n := fun n => by
    --> n : ℕ  ⊢ (model π ψ hF hπ).W s x n (g, v) = oprod (fun l => siteOp (p (s l)) (x l)) n
    induction n with
    --> ⊢ (model π ψ hF hπ).W s x 0 (g, v) = oprod (fun l => siteOp (p (s l)) (x l)) 0
    | zero => rfl
    --> ih : (model π ψ hF hπ).W s x n (g, v) = oprod (fun l => siteOp (p (s l)) (x l)) n
    --> ⊢ (model π ψ hF hπ).W s x (n + 1) (g, v) = oprod (fun l => siteOp (p (s l)) (x l)) (n + 1)
    | succ n ih => rw [oprod, ← ih, ← hp]; /-> ⊢ … = (model π ψ hF hπ).W s x n (g, v) * siteOp (v + π (rotate (g % 8) (coords (s n)))) (x n) -/ rfl
  simp only [Pi.mul_apply, Pi.sub_apply, Pi.star_apply, hV]
  --> ⊢ (meanOf ψ) ((star (oprod (fun l => siteOp (p (s l)) (x l)) k) - oprod (fun l => siteOp (p (s l)) (x l)) k) * (∑ l ∈ range k, …) (g, v)) = 0
  obtain ⟨P, hP⟩ : ∃ P, P = (range k).image fun l => p (s l) := ⟨_, rfl⟩
  have comm : ∀ u ∉ P, ∀ w ∉ P, ∀ σ, Commute (oprod (fun l => siteOp (p (s l)) (x l)) k) (star (ann (u, σ)) * ann (w, σ)) := by
    have n : ∀ u ∉ P, ∀ l < k, ∀ σ τ : Fin 2, (u, σ) ≠ (p (s l), τ) := fun u hu l hl σ τ e =>
      hu (hP ▸ mem_image.2 ⟨l, mem_range.2 hl, (congrArg Prod.fst e).symm⟩)
    have px := fun l hl i hi j hj => (hF.2.2.2.1 (x l) (h l hl).1 i hi j hj).2.1
    --> px : ∀ l < k, ∀ i < 4, ∀ j < 4, ((i + 1) / 2 + (j + 1) / 2) % 2 = odd (kindof (x l)) ∨ mat (x l) i j = 0
    intro u hu w hw σ
    --> u : Λ;  hu : u ∉ P;  w : Λ;  hw : w ∉ P;  σ : Fin 2
    have a := Swap.oprod (n := k) (u := fun l => siteOp (p (s l)) (x l)) fun l hl => onSite_swap (px l hl) (swap_cre (n u hu l hl σ 0)) (swap_cre (n u hu l hl σ 1))
    --> a : Swap (∑ i ∈ range k, 1 * odd (kindof (x i))) (star (ann (u, σ))) (oprod (fun l => siteOp (p (s l)) (x l)) k)
    have b := Swap.oprod (n := k) (u := fun l => siteOp (p (s l)) (x l)) fun l hl => onSite_swap (px l hl) (swap_ann (n w hw l hl σ 0)) (swap_ann (n w hw l hl σ 1))
    --> b : Swap (∑ i ∈ range k, 1 * odd (kindof (x i))) (ann (w, σ)) (oprod (fun l => siteOp (p (s l)) (x l)) k)
    have c := (a.symm.mul b.symm).mod (f := 0) (by omega)
    --> c : Swap 0 (oprod (fun l => siteOp (p (s l)) (x l)) k) (star (ann (u, σ)) * ann (w, σ))
    rwa [Swap, pow_zero, one_smul] at c
  generalize oprod (fun l => siteOp (p (s l)) (x l)) k = V at comm
  --> V : Operator Λ;  comm : ∀ u ∉ P, ∀ w ∉ P, ∀ (σ : Fin 2), Commute V (star (ann (u, σ)) * ann (w, σ))
  --> ⊢ (meanOf ψ) ((star V - V) * …) = 0
  obtain ⟨f, hf⟩ : ∃ f : Operator Λ →ₗ[ℝ] ℝ, ∀ A, meanOf ψ ((star V - V) * A) = f A := ⟨meanOf ψ ∘ₗ LinearMap.mulLeft ℝ (star V - V), fun _ => rfl⟩
  have vanish : ∀ A, star A = A → Commute V A → f A = 0 := fun A h1 h2 => by
    --> A : Operator Λ;  h1 : star A = A;  h2 : Commute V A  ⊢ f A = 0
    rw [← hf, sub_mul, map_sub, ← expect_star, star_mul, star_star, h1, h2.eq, sub_self]
  rw [hf, ← hψ V, hf, local_ham π f P (fun u hu => vanish _ (pair_star u) ((comm u hu u hu 0).mul_right (comm u hu u hu 1)))
    (fun u hu w hw => vanish _ (hop_star u w) (Commute.sum_right _ _ _ fun σ _ => (comm w hw u hu σ).add_right (comm u hu w hw σ)))
    (Nat.mod_lt g (by norm_num : 0 < 8))]
  --> ⊢ f (… (g, v)) = ∑ u ∈ P, (coupling * f (number u 0 * number u 1) - ∑ j ∈ range 8, (if j < 4 then 1 else diagonal) * ((if u + π (rotate (g % 8) (direction j)) ∉ P then 1 else 1 / 2) * f (hop u (u + π (rotate (g % 8) (direction j))))))
  have sumP : ∀ F : Λ → ℝ, ∑ u ∈ P, F u = ∑ l ∈ range k, F (p (s l)) := fun F => by
    --> F : Λ → ℝ  ⊢ ∑ u ∈ P, F u = ∑ l ∈ range k, F (p (s l))
    rw [hP]
    --> ⊢ ∑ u ∈ image (fun l => p (s l)) (range k), F u = ∑ l ∈ range k, F (p (s l))
    refine sum_image fun a ha b hb e => ?_
    --> a : ℕ;  ha : a ∈ ↑(range k);  b : ℕ;  hb : b ∈ ↑(range k);  e : p (s a) = p (s b)  ⊢ a = b
    have ha := mem_range.1 ha
    --> ha : a < k
    have hb := mem_range.1 hb
    --> hb : b < k
    have := inj _ (small a ha) _ (small b hb) e
    --> this : s a = s b
    exact le_antisymm (not_lt.1 fun c => (h a ha).2.2 b c this.symm) (not_lt.1 fun c => (h b hb).2.2 a c this)
  rw [sumP]
  --> ⊢ … = ∑ l ∈ range k, (coupling * f (number (p (s l)) 0 * number (p (s l)) 1) - ∑ j ∈ range 8, (if j < 4 then 1 else diagonal) * ((if p (s l) + π (rotate (g % 8) (direction j)) ∉ P then 1 else 1 / 2) * f (hop (p (s l)) (p (s l) + π (rotate (g % 8) (direction j))))))
  simp only [Finset.sum_apply, Pi.sub_apply, Pi.smul_apply, map_sum, map_sub, map_smul, smul_eq_mul]
  --> ⊢ ∑ x ∈ range k, (coupling * f ((star ((model π ψ hF hπ).E (s x) 6) * (model π ψ hF hπ).E (s x) 6) (g, v)) - ∑ x_1 ∈ range 8, (if x_1 < 4 then 1 else diagonal) * ((if ∀ i < k, s i ≠ neighbour (s x) x_1 then 1 else 1 / 2) * f (((model π ψ hF hπ).link (neighbour (s x) x_1) (s x) + (model π ψ hF hπ).link (s x) (neighbour (s x) x_1)) (g, v)))) = …
  refine sum_congr rfl fun l hl => ?_
  --> l : ℕ;  hl : l ∈ range k
  --> ⊢ coupling * f ((star ((model π ψ hF hπ).E (s l) 6) * (model π ψ hF hπ).E (s l) 6) (g, v)) - ∑ x ∈ range 8, (if x < 4 then 1 else diagonal) * ((if ∀ i < k, s i ≠ neighbour (s l) x then 1 else 1 / 2) * f (((model π ψ hF hπ).link (neighbour (s l) x) (s l) + (model π ψ hF hπ).link (s l) (neighbour (s l) x)) (g, v))) = … - …
  congr 1
  --> ⊢ coupling * f ((star ((model π ψ hF hπ).E (s l) 6) * (model π ψ hF hπ).E (s l) 6) (g, v)) = coupling * f (number (p (s l)) 0 * number (p (s l)) 1)
  · simp only [model, Pi.mul_apply, Pi.star_apply, field, hp, siteOp_eq hF, pair_eq]
  --> ⊢ ∑ x ∈ range 8, (if x < 4 then 1 else diagonal) * ((if ∀ i < k, s i ≠ neighbour (s l) x then 1 else 1 / 2) * f (((model π ψ hF hπ).link (neighbour (s l) x) (s l) + (model π ψ hF hπ).link (s l) (neighbour (s l) x)) (g, v))) = ∑ j ∈ range 8, (if j < 4 then 1 else diagonal) * ((if p (s l) + π (rotate (g % 8) (direction j)) ∉ P then 1 else 1 / 2) * f (hop (p (s l)) (p (s l) + π (rotate (g % 8) (direction j)))))
  refine sum_congr rfl fun j hj => ?_
  --> j : ℕ;  hj : j ∈ range 8
  --> ⊢ (if j < 4 then 1 else diagonal) * ((if ∀ i < k, s i ≠ neighbour (s l) j then 1 else 1 / 2) * f (((model π ψ hF hπ).link (neighbour (s l) j) (s l) + (model π ψ hF hπ).link (s l) (neighbour (s l) j)) (g, v))) = …
  obtain ⟨n1, n2⟩ := coords_neighbour (h l (mem_range.1 hl)).2.1 (mem_range.1 hj)
  --> n1 : neighbour (s l) j < 256;  n2 : coords (neighbour (s l) j) = coords (s l) + direction j
  rw [show p (s l) + π (rotate (g % 8) (direction j)) = p (neighbour (s l) j) by rw [← hp, ← hp, n2, rotate_add, map_add, add_assoc]]
  --> ⊢ … = (if j < 4 then 1 else diagonal) * ((if p (neighbour (s l) j) ∉ P then 1 else 1 / 2) * f (hop (p (s l)) (p (neighbour (s l) j))))
  refine congrArg _ (congrArg₂ _ (if_congr ?_ rfl rfl) (congrArg f ?_))
  --> ⊢ (∀ i < k, s i ≠ neighbour (s l) j) ↔ p (neighbour (s l) j) ∉ P
  · simp only [hP, mem_image, mem_range, not_exists, not_and]
    --> ⊢ (∀ i < k, s i ≠ neighbour (s l) j) ↔ ∀ x < k, ¬p (s x) = p (neighbour (s l) j)
    exact forall₂_congr fun i hi => not_congr ⟨congrArg p, inj _ (small i hi) _ n1⟩
  --> ⊢ … (g, v) = hop (p (s l)) (p (neighbour (s l) j))
  · simp only [model, Model.link, Pi.mul_apply, Pi.add_apply, Pi.star_apply, field, hp, siteOp_eq hF, hop_eq, Fin.sum_univ_two]
    abel

theorem lattice_bound (hF : Facts) (hπ : ∀ z : ℤ × ℤ, |z.1| < 16 → |z.2| < 16 → π z = 0 → z = 0) {N : ℕ} (hψ : IsState N ψ)
    (hS : ∀ V, meanOf ψ ((star V - V) * ham π) = 0) :
    (level - 0.000166876 - mu * density) * Fintype.card Λ + mu * N ≤
    meanOf ψ (ham π) := by
  have h := (model π ψ hF hπ).bound hF (stationary π ψ hF hπ hS)
  --> h : -(166876e-9 * (model π ψ hF hπ).ω 1) ≤ (model π ψ hF hπ).local_energy
  unfold ham
  --> ⊢ … ≤ (meanOf ψ) (∑ x, (coupling • (number x 0 * number x 1) - (hop x (x + π (1, 0)) + hop x (x + π (0, 1))) - diagonal • (hop x (x + π (1, 1)) + hop x (x + π (1, -1)))))
  have h0 : average ψ 1 = 8 * Fintype.card Λ := by simp [average_apply, expect_one hψ]
  have r0 : ∀ g, rotate g (coords 0) = 0 := fun g => by simp [rotate, coords]
  have h1 : ∀ s, average ψ (star (field π s 8) * field π 0 8) + average ψ (star (field π s 9) * field π 0 9) =
      ∑ g ∈ range 8, transfer π ψ (rotate (g % 8) (coords s)) := fun s => by
    --> s : ℕ
    --> ⊢ (average ψ) (star (field π s 8) * field π 0 8) + (average ψ) (star (field π s 9) * field π 0 9) = ∑ g ∈ range 8, transfer π ψ (rotate (g % 8) (coords s))
    simp only [average_apply, transfer, Fin.sum_univ_two, sum_add_distrib, Pi.mul_apply, Pi.star_apply, field, siteOp_eq hF, r0, map_zero, add_zero]
  have h2 : average ψ (star (field π 0 6) * field π 0 6) = 8 * ∑ v : Λ, meanOf ψ (number v 0 * number v 1) := by
    simp only [average_apply, Pi.mul_apply, Pi.star_apply, field, siteOp_eq hF, r0, map_zero, add_zero, fun v : Λ => (isSite v).table.2.2.2.2.2.2,
      sum_const, card_range, nsmul_eq_mul]
    --> ⊢ ↑8 * ∑ x, (meanOf ψ) (star (ann (x, 0)) * ann (x, 0) * (star (ann (x, 1)) * ann (x, 1))) = …
    rfl
  have h3 : transfer π ψ 0 = N := by rw [← expect_number hψ, Fintype.sum_prod_type]; /-> ⊢ transfer π ψ 0 = ∑ x, ∑ y, (meanOf ψ) (star (ann (x, y)) * ann (x, y)) -/ simp [transfer]
  have n1 := transfer_neg π ψ (1, 0)
  --> n1 : transfer π ψ (-(1, 0)) = transfer π ψ (1, 0)
  have n2 := transfer_neg π ψ (0, 1)
  --> n2 : transfer π ψ (-(0, 1)) = transfer π ψ (0, 1)
  have n3 := transfer_neg π ψ (1, 1)
  --> n3 : transfer π ψ (-(1, 1)) = transfer π ψ (1, 1)
  have n4 := transfer_neg π ψ (1, -1)
  --> n4 : transfer π ψ (-(1, -1)) = transfer π ψ (1, -1)
  simp only [Model.local_energy, model, h0, h1, h2, r0, h3] at h
  --> h : -(166876e-9 * (8 * ↑(Fintype.card Λ))) ≤ (mu * density - level) * (8 * ↑(Fintype.card Λ)) + coupling * (8 * ∑ v, (meanOf ψ) (number v 0 * number v 1)) - mu * ∑ x ∈ range 8, ↑N - 4 * ∑ g ∈ range 8, transfer π ψ (rotate (g % 8) (coords 1)) - 4 * diagonal * ∑ g ∈ range 8, transfer π ψ (rotate (g % 8) (coords 17))
  simp only [map_sum, map_sub, map_add, map_smul, smul_eq_mul, sum_sub_distrib, ← mul_sum, sum_add_distrib, sum_hop]
  --> ⊢ … ≤ coupling * ∑ i, (meanOf ψ) (number i 0 * number i 1) - (2 * transfer π ψ (1, 0) + 2 * transfer π ψ (0, 1)) - diagonal * (2 * transfer π ψ (1, 1) + 2 * transfer π ψ (1, -1))
  norm_num at n1 n2 n3 n4
  --> n3 : transfer π ψ (-1, -1) = transfer π ψ (1, 1);  n1 : transfer π ψ (-1, 0) = transfer π ψ (1, 0)
  --> n2 : transfer π ψ (0, -1) = transfer π ψ (0, 1);  n4 : transfer π ψ (-1, 1) = transfer π ψ (1, -1)
  norm_num [sum_range_succ, rotate, coords, n1, n2, n3, n4] at h
  linarith
end

open Fin.CommRing in
lemma exists_wrap (L : ℕ) [NeZero L] (hL : 16 ≤ L) : ∃ π : ℤ × ℤ →+ Site L, (∀ z : ℤ × ℤ, |z.1| < 16 → |z.2| < 16 → π z = 0 → z = 0) ∧
    π (1, 0) = toLex (1, 0) ∧ π (0, 1) = toLex (0, 1) ∧ π (1, 1) = toLex (1, 1) ∧ π (1, -1) = toLex (1, -1) := by
  have h : ∀ a : ℤ, |a| < 16 → (a : Fin L) = 0 → a = 0 := fun a ha e =>
    Int.eq_zero_of_abs_lt_dvd ((CharP.intCast_eq_zero_iff (Fin L) L a).1 e) (by omega)
  refine ⟨AddMonoidHom.mk' (fun z => toLex ((z.1 : Fin L), (z.2 : Fin L))) fun z w => by simp [← toLex_add], fun z h1 h2 e => ?_, ?_, ?_, ?_, ?_⟩
  --> z : ℤ × ℤ;  h1 : |z.1| < 16;  h2 : |z.2| < 16
  --> e : (AddMonoidHom.mk' (fun z => toLex (↑z.1, ↑z.2)) ⋯) z = 0  ⊢ z = 0
  · exact Prod.ext (h _ h1 (congrArg (fun v => (ofLex v).1) e)) (h _ h2 (congrArg (fun v => (ofLex v).2) e))
  --> ⊢ (AddMonoidHom.mk' (fun z => toLex (↑z.1, ↑z.2)) ⋯) (1, 0) = toLex (1, 0)
  all_goals exact congrArg toLex (by simp)

theorem claim (hF : Facts) (b : ℝ) (hb : b < level - 0.000166876) : Claim b := by
  have e1 : coupling = repulsion := by norm_num [coupling, repulsion]
  have e2 : density = filling := by norm_num [density, filling]
  have e3 : diagonal = diagonalHopping := by norm_num [diagonal, diagonalHopping]
  have e4 : 0 ≤ filling := by norm_num [filling]
  obtain ⟨n, hn⟩ := exists_nat_gt (|mu| / (level - 0.000166876 - b))
  --> n : ℕ;  hn : |mu| / (level - 166876e-9 - b) < ↑n
  filter_upwards [Filter.eventually_ge_atTop 16, Filter.eventually_ge_atTop n] with L h16 hL _ ψ hψ
  --> L : ℕ;  h16 : 16 ≤ L;  hL : n ≤ L;  ψ : Finset (Site L × Fin 2) → ℝ
  --> hψ : IsState ⌊filling * ↑L ^ 2⌋₊ ψ  ⊢ ↑L ^ 2 * b ≤ mean (hamiltonian L) ψ
  obtain ⟨π, hπ, p1, p2, p3, p4⟩ := exists_wrap L h16
  --> π : ℤ × ℤ →+ Site L;  hπ : ∀ (z : ℤ × ℤ), |z.1| < 16 → |z.2| < 16 → π z = 0 → z = 0
  --> p1 : π (1, 0) = toLex (1, 0);  p2 : π (0, 1) = toLex (0, 1);  p3 : π (1, 1) = toLex (1, 1)
  --> p4 : π (1, -1) = toLex (1, -1)
  obtain ⟨φ, hφ, hle, hS⟩ := exists_ground (ham π) (ham_star π) (ham_commute π) hψ
  --> φ : Finset (Site L × Fin 2) → ℝ;  hφ : IsState ⌊filling * ↑L ^ 2⌋₊ φ
  --> hle : (meanOf φ) (ham π) ≤ (meanOf ψ) (ham π)
  --> hS : ∀ (V : Operator (Site L)), (meanOf φ) ((star V - V) * ham π) = 0
  have h := (lattice_bound π φ hF hπ hφ hS).trans hle
  --> h : (level - 166876e-9 - mu * density) * ↑(Fintype.card (Site L)) + mu * ↑⌊filling * ↑L ^ 2⌋₊ ≤ (meanOf ψ) (ham π)
  rw [ham, p1, p2, p3, p4, e1, e2, e3, show (Fintype.card (Site L) : ℝ) = L ^ 2 by simp [sq]] at h
  --> h : (level - 166876e-9 - mu * filling) * ↑L ^ 2 + mu * ↑⌊filling * ↑L ^ 2⌋₊ ≤ (meanOf ψ) (∑ x, (repulsion • (number x 0 * number x 1) - (hop x (x + toLex (1, 0)) + hop x (x + toLex (0, 1))) - diagonalHopping • (hop x (x + toLex (1, 1)) + hop x (x + toLex (1, -1)))))
  refine le_trans ?_ (h.trans_eq ?_)
  --> ⊢ ↑L ^ 2 * b ≤ (level - 166876e-9 - mu * filling) * ↑L ^ 2 + mu * ↑⌊filling * ↑L ^ 2⌋₊
  · have f1 := Nat.floor_le (show 0 ≤ filling * L ^ 2 by positivity)
    --> f1 : ↑⌊filling * ↑L ^ 2⌋₊ ≤ filling * ↑L ^ 2
    have f2 := Nat.lt_floor_add_one (filling * L ^ 2)
    --> f2 : filling * ↑L ^ 2 < ↑⌊filling * ↑L ^ 2⌋₊ + 1
    have f3 : (n : ℝ) ≤ L ^ 2 := by exact_mod_cast (by nlinarith : n ≤ L ^ 2)
    have f4 := (div_lt_iff₀ (sub_pos.2 hb)).1 (hn.trans_le f3)
    --> f4 : |mu| < ↑L ^ 2 * (level - 166876e-9 - b)
    have f5 : mu * (filling * L ^ 2 - ⌊filling * L ^ 2⌋₊) ≤ |mu| * 1 :=
      mul_le_mul (le_abs_self _) (by linarith) (by linarith) (abs_nonneg _)
    linarith
  --> ⊢ (meanOf ψ) (∑ x, (repulsion • (number x 0 * number x 1) - (hop x (x + toLex (1, 0)) + hop x (x + toLex (0, 1))) - diagonalHopping • (hop x (x + toLex (1, 1)) + hop x (x + toLex (1, -1))))) = mean (hamiltonian L) ψ
  · rfl

end Hub

theorem main : Facts → Claim (-0.7970636) :=
  fun h => Hub.claim h _ (by norm_num [Numerics.level])
```
